# C₄H₇Li in an optical cavity: bounds proved in Lean

## Problem

I want rigorous lower and upper bounds on the change in the ground-state energy of the molecule C₄H₇Li (SMILES [Li][CH]=C(C)C) when it is put in an optical cavity, in hartree. One mode of light, polarised along z, adds (p² + (ωq − λX)² − ω)/2 to the Hamiltonian, where q and p are the mode's amplitude and momentum, and X is the sum of the electrons' coordinates along its polarisation. In atomic units, ω = 0.11 and λ = 0.024. The Lean file's other two modes are uncoupled, and change nothing. The change is the energy with the light minus that without it. Otherwise the Hamiltonian is the nonrelativistic Coulomb one, with fixed point nuclei, and the energy includes their repulsion. The Lean file below gives their positions in bohr.

## Result

The exact value is between 0 and 0.0258831.

## The claim in Lean 4

```lean
import Mathlib

open MeasureTheory

abbrev Space := EuclideanSpace ℝ (Fin 3)

/-- `N` quantum particles: their masses, their potential energy, and a condition on their wave function. -/
structure Particles (N : ℕ) where
  mass : Fin N → ℝ
  potential : (Fin N → Space) → ℝ
  Allowed : ((Fin N → Space) → ℝ) → Prop

def Particles.IsState {N : ℕ} (S : Particles N) (ψ : (Fin N → Space) → ℝ) : Prop :=
  ContDiff ℝ (⊤ : ℕ∞) ψ ∧ HasCompactSupport ψ ∧ S.Allowed ψ ∧ ∫ x, ψ x ^ 2 = 1

noncomputable def kinetic {N : ℕ} (mass : Fin N → ℝ) (ψ : (Fin N → Space) → ℝ)
    (x : Fin N → Space) : ℝ :=
  ∑ i, ∑ k, fderiv ℝ ψ x (Pi.single i (EuclideanSpace.single k 1)) ^ 2 / (2 * mass i)

noncomputable def Particles.energy {N : ℕ} (S : Particles N) (ψ : (Fin N → Space) → ℝ) : ℝ :=
  ∫ x, (kinetic S.mass ψ x + S.potential x * ψ x ^ 2)

noncomputable def Particles.groundEnergy {N : ℕ} (S : Particles N) : ℝ :=
  sInf (S.energy '' {ψ | S.IsState ψ})

/-- The Pauli principle for electrons, of which the first `up` have spin up and the rest spin down. -/
def Pauli {N : ℕ} (up : ℕ) (ψ : (Fin N → Space) → ℝ) : Prop :=
  ∀ i j : Fin N, i ≠ j → (i.val < up ↔ j.val < up) → ∀ x, ψ (x ∘ Equiv.swap i j) = -ψ x

/-- The Coulomb energy of electrons at `x`, among nuclei given as (charge, position). -/
noncomputable def coulomb {N : ℕ} (nuclei : List (ℝ × Space)) (x : Fin N → Space) : ℝ :=
  ∑ i, ((∑ j ∈ Finset.Iio i, 1 / ‖x i - x j‖) - (nuclei.map fun n => n.1 / ‖x i - n.2‖).sum)

/-- The Coulomb repulsion of the nuclei, with each pair counted once. -/
noncomputable def nuclearRepulsion : List (ℝ × Space) → ℝ
  | [] => 0
  | n :: rest => (rest.map fun m => n.1 * m.1 / ‖n.2 - m.2‖).sum + nuclearRepulsion rest

/-- `N` electrons, `up` of them with spin up, among fixed nuclei. -/
noncomputable def molecule (N up : ℕ) (nuclei : List (ℝ × Space)) : Particles N where
  mass _ := 1
  potential x := coulomb nuclei x + nuclearRepulsion nuclei
  Allowed := Pauli up

/-- The same particles, with a further condition on their wave function. -/
def Particles.restrict {N : ℕ} (S : Particles N) (P : ((Fin N → Space) → ℝ) → Prop) : Particles N :=
  { S with Allowed := fun ψ => S.Allowed ψ ∧ P ψ }

/-- The same particles, with `V` added to their potential energy. -/
def Particles.perturb {N : ℕ} (S : Particles N) (V : (Fin N → Space) → ℝ) : Particles N :=
  { S with potential := fun x => S.potential x + V x }

/-- The energy levels, by the min-max principle. They are counted from 0, with multiplicity. -/
noncomputable def Particles.level {N : ℕ} (S : Particles N) (k : ℕ) : ℝ :=
  sInf {E | ∃ ψ : Fin (k + 1) → (Fin N → Space) → ℝ, ∀ c : Fin (k + 1) → ℝ, ∑ a, c a ^ 2 = 1 →
    S.IsState (∑ a, c a • ψ a) ∧ S.energy (∑ a, c a • ψ a) ≤ E}

noncomputable def mean {N : ℕ} (f ψ : (Fin N → Space) → ℝ) : ℝ :=
  ∫ x, f x * ψ x ^ 2

/-- The value of `A` in the ground state, or its least value if there are several: the lower limit of
`A ψ` as the energy of `ψ` tends to the lowest. -/
noncomputable def Particles.groundValue {N : ℕ} (S : Particles N) (A : ((Fin N → Space) → ℝ) → ℝ) : ℝ :=
  sSup {a | ∃ ε > 0, ∀ ψ, S.IsState ψ → S.energy ψ ≤ S.groundEnergy + ε → a ≤ A ψ}

/-- The particles, coupled to three modes of light with frequency `ω`, polarised along the three axes.
The position of an extra, last particle stands for the modes' amplitudes. Their zero-point energy is subtracted. -/
noncomputable def Particles.inCavity {N : ℕ} (S : Particles N) (ω : ℝ) (coupling : Fin 3 → ℝ) :
    Particles (N + 1) where
  mass := Fin.snoc (α := fun _ => ℝ) S.mass 1
  potential x := S.potential (Fin.init x) +
    ∑ k, ((ω * x (Fin.last N) k - coupling k * ∑ i : Fin N, x i.castSucc k) ^ 2 - ω) / 2
  Allowed ψ := ∀ q : Space, S.Allowed fun x => ψ (Fin.snoc (α := fun _ => Space) x q)

noncomputable def nuclei : List (ℝ × Space) :=
  [(3, !₂[0.521, 5.368, 0]), (6, !₂[1.702, 1.867, 0]), (6, !₂[0.158, -0.17, 0]),
   (6, !₂[1.056, -2.894, 0]), (6, !₂[-2.699, 0.056, 0]), (1, !₂[3.709, 1.289, 0]),
   (1, !₂[0.356, -3.931, -1.667]), (1, !₂[3.125, -3.007, 0]), (1, !₂[0.356, -3.931, 1.667]),
   (1, !₂[-3.55, -0.86, -1.668]), (1, !₂[-3.55, -0.86, 1.668]), (1, !₂[-3.314, 2.043, 0])]

noncomputable def quantity : ℝ :=
  ((molecule 34 17 nuclei).inCavity 0.11 ![0, 0, 0.024]).groundEnergy - (molecule 34 17 nuclei).groundEnergy

def Claim (bound : ℝ) : Prop :=
  bound ≤ quantity
```

## Numerical facts

These assertions were checked in ball arithmetic. The proof assumes them, as the proposition `Facts` about exact real numbers, with their definitions in the namespace `Numerics`. A body of `...` stands for an array in the certificate.

```python
# Left out here: 93 repetitive lines, which define qm_gauss_derivative, qm_gauss_coefficient, qm_boys_down, qm_hermite_coulomb, qm_expansion, qm_product, qm_overlap, qm_slopes, qm_triple, qm_cell, qm_below_gaussian, qm_below_shell and more.

def tl_n() -> Nat: ...
def tl_L(k: Nat) -> Real: ...
def tl_e(k: Nat) -> Real: ...
def tl_p(k: Nat) -> Real: ...
def tl_r(k: Nat) -> Real: ...
def hf_E() -> Real: ...
def f_max() -> Real: ...

def gs(a: Real, b: Real, d: Real) -> Real:
    return exp(-(a * b / (a + b)) * d) * sqrt(pi / (a + b)) ** 3

def g3(a: Real, b: Real, c: Real, ab: Real, ac: Real, bc: Real) -> Real:
    return exp(-(a * b * ab + a * c * ac + b * c * bc) / (a + b + c)) * sqrt(pi / (a + b + c)) ** 3

def gt(a: Real, b: Real, d: Real) -> Real:
    return a * b / (a + b) * (3 - 2 * (a * b / (a + b)) * d) * gs(a, b, d)

def gb(x: Real) -> Real:
    s = sqrt(x)
    return boys(0, x) if x < 0.00000000001234567 else sqrt(pi) / 2 * erf(s) / s

def gj(a: Real, b: Real, d: Real) -> Real:
    return 2 * pi ** 2 * sqrt(pi / (a + b)) / (a * b) * gb(a * b / (a + b) * d)

def nu_Z(a: Nat) -> Real:
    return real(3) if a == 0 else real(6) if a < 5 else real(1)

def nu_x(a: Nat) -> Real:
    return real(0.521) if a == 0 else real(1.702) if a == 1 else real(0.158) if a == 2 else real(1.056) if a == 3 else real(-2.699) if a == 4 else real(3.709) if a == 5 else real(0.356) if a == 6 else real(3.125) if a == 7 else real(0.356) if a == 8 else real(-3.55) if a < 11 else real(-3.314)

def nu_y(a: Nat) -> Real:
    return real(5.368) if a == 0 else real(1.867) if a == 1 else real(-0.17) if a == 2 else real(-2.894) if a == 3 else real(0.056) if a == 4 else real(1.289) if a == 5 else real(-3.931) if a == 6 else real(-3.007) if a == 7 else real(-3.931) if a == 8 else real(-0.86) if a < 11 else real(2.043)

def nu_z(a: Nat) -> Real:
    return real(-1.667) if a == 6 else real(1.667) if a == 8 else real(-1.668) if a == 9 else real(1.668) if a == 10 else real(0)

@table(12, 3)
def nu_X(a: Nat, k: Nat) -> Real:
    return nu_x(a) if k == 0 else nu_y(a) if k == 1 else nu_z(a)

nu_E = sum(sum(nu_Z(a) * nu_Z(b) / sqrt(sum((nu_X(a, k) - nu_X(b, k)) ** 2 for k in range(3))) for b in range(a)) for a in range(12))

def z_M() -> Nat: ...
def z_J() -> Nat: ...
def z_n() -> Nat: ...
def z_a(i: Nat) -> Real: ...
def z_X(i: Nat, k: Nat) -> Real: ...
def z_w(i: Nat) -> Real: ...
def z_v(i: Nat) -> Real: ...
def z_eps() -> Real: ...
def z_tau() -> Real: ...
def z_kap() -> Real: ...
def u_n() -> Nat: ...
def u_a(k: Nat) -> Real: ...
def u_c(k: Nat) -> Real: ...
def u_id(A: Nat, k: Nat) -> Nat: ...
def u_s(A: Nat, k: Nat) -> Real: ...

assert 0 < z_M() and z_M() <= z_J() and z_J() <= z_n() and all(0 < z_a(i) for i in range(z_n()))

def z_d(i: Nat, j: Nat) -> Real:
    return (z_X(i, 0) - z_X(j, 0)) ** 2 + (z_X(i, 1) - z_X(j, 1)) ** 2 + (z_X(i, 2) - z_X(j, 2)) ** 2

@table(z_J(), z_M())
def z_S(i: Nat, j: Nat) -> Real:
    return gs(z_a(i), z_a(j), z_d(i, j))

@table(12, u_n())
def u_w(A: Nat, k: Nat) -> Real:
    i = u_id(A, k)
    return nu_Z(A) * u_c(k) * exp(u_a(k) * z_a(i) / (u_a(k) - z_a(i)) * ((nu_X(A, 0) - z_X(i, 0)) ** 2 + (nu_X(A, 1) - z_X(i, 1)) ** 2 + (nu_X(A, 2) - z_X(i, 2)) ** 2))

@table(2, z_n())
def ck_c(t: Nat, i: Nat) -> Real:
    w = z_w(i) if z_M() <= i and i < z_J() else 0
    return w if t == 0 else (z_v(i - z_J()) if z_J() <= i else 0) + sum(sum((1 + u_s(A, k)) * u_w(A, k) if u_id(A, k) == i else 0 for k in range(u_n())) for A in range(12)) - z_tau() * (z_a(i) * w)

def ck_b(t: Nat) -> Real:
    return z_eps() if t == 0 else z_kap()

def bk_n() -> Nat: ...
def bk_lo(n: Nat, d: Nat) -> Real: ...
def bk_h(n: Nat, d: Nat) -> Real: ...
def bk_m(n: Nat, d: Nat) -> Nat: ...
def bk_t(n: Nat) -> Nat: ...
def bk_ax(n: Nat) -> Nat: ...
def bk_ch(n: Nat) -> Nat: ...
def bk_tol(n: Nat) -> Real: ...
def bk_R() -> Real: ...

def bk_k(n: Nat, d: Nat, i: Nat) -> Real:
    return bk_lo(n, d) + i * (bk_h(n, d) / bk_m(n, d))

def bk_gap(n: Nat, d: Nat, i: Nat) -> Real:
    return max(max(bk_lo(n, d) - z_X(i, d), z_X(i, d) - bk_lo(n, d) - bk_h(n, d)), 0) ** 2

def bk_e(a: Real, s: Real, h: Real) -> Real:
    d = max(abs(s) - h, 0) ** 2
    return h ** 2 / 8 * (max(4 * a ** 2 * (abs(s) + h) ** 2 - 2 * a, 2 * a - 4 * a ** 2 * d) * exp(-a * d))

def bk_leaf(n: Nat) -> Nat:
    @table(z_n())
    def sup(i: Nat) -> Real:
        return exp(-min(z_a(i) * (bk_gap(n, 0, i) + bk_gap(n, 1, i) + bk_gap(n, 2, i)), 60))
    @table(z_n() + 64)
    def near(i: Nat) -> Nat:
        return 1 if i < z_n() and bk_tol(n) < abs(ck_c(bk_t(n), i)) * sup(i) else 0
    @table(z_n() // 64 + 1)
    def part(b: Nat) -> Nat:
        return sum(near(64 * b + i) for i in range(64))
    @table(z_n())
    def rank(i: Nat) -> Nat:
        return sum(part(b) for b in range(i // 64)) + sum(near(i - j) for j in range(i % 64 + 1))
    m = rank(z_n() - 1)
    @table(m)
    def L(a: Nat) -> Nat:
        return min(sum(1 if rank(i) <= a else 0 for i in range(z_n())), z_n() - 1)
    B = ck_b(bk_t(n)) - sum(max(ck_c(bk_t(n), i) * (1 - real(sum(1 if L(a) == i else 0 for a in range(m)))), 0) * sup(i) for i in range(z_n()))
    top = max(max(bk_m(n, 0), bk_m(n, 1)), bk_m(n, 2)) + 1
    @table(3, top, m)
    def v(d: Nat, i: Nat, a: Nat) -> Real:
        return exp(-z_a(L(a)) * (bk_k(n, d, i) - z_X(L(a), d)) ** 2)
    @table(3, top, m)
    def w(d: Nat, i: Nat, a: Nat) -> Real:
        return v(d, i, a) + bk_e(z_a(L(a)), bk_k(n, d, i) - z_X(L(a), d), bk_h(n, d) / bk_m(n, d))
    @table(m)
    def neg(a: Nat) -> Nat:
        return 1 if ck_c(bk_t(n), L(a)) < 0 else 0
    def row(i: Nat, j: Nat) -> Nat:
        @table(m)
        def p(a: Nat) -> Real:
            return abs(ck_c(bk_t(n), L(a))) * w(0, i, a) * w(1, j, a)
        @table(m)
        def q(a: Nat) -> Real:
            return 2 * ck_c(bk_t(n), L(a)) * v(0, i, a) * v(1, j, a)
        return sum(0 if sum(p(a) * w(2, l, a) if neg(a) == 0 else p(a) * w(2, l, a) + q(a) * v(2, l, a) for a in range(m)) < B else 1 for l in range(bk_m(n, 2) + 1))
    return sum(sum(row(i, j) for j in range(bk_m(n, 1) + 1)) for i in range(bk_m(n, 0) + 1))

assert all(t < bk_n() and bk_t(t) == t and all(bk_lo(t, d) <= -bk_R() and bk_R() <= bk_lo(t, d) + bk_h(t, d) for d in range(3))
    and sum(max(ck_c(t, i), 0) * sum(exp(-z_a(i) * max(bk_R() - abs(z_X(i, d)), 0) ** 2) for d in range(3)) for i in range(z_n())) < ck_b(t) for t in range(2))
assert all(bk_ch(n) == 0 or (n < bk_ch(n) and bk_ch(n) + 1 < bk_n() and bk_ax(n) < 3 and bk_t(bk_ch(n)) == bk_t(n) and bk_t(bk_ch(n) + 1) == bk_t(n)
    and all(bk_lo(bk_ch(n), d) == bk_lo(n, d) and bk_h(bk_ch(n) + 1, d) == bk_h(bk_ch(n), d)
        and bk_h(bk_ch(n), d) == (bk_h(n, d) / 2 if d == bk_ax(n) else bk_h(n, d))
        and bk_lo(bk_ch(n) + 1, d) == (bk_lo(n, d) + bk_h(n, d) / 2 if d == bk_ax(n) else bk_lo(n, d)) for d in range(3))) for n in range(bk_n()))
assert all(bk_ch(n) != 0 or (all(0 < bk_h(n, d) and 0 < bk_m(n, d) for d in range(3)) and bk_leaf(n) == 0) for n in range(bk_n()))

def fx_R(i: Nat, j: Nat) -> Real: ...
def fx_L(i: Nat, j: Nat) -> Real: ...
def fx_X(q: Nat, r: Nat) -> Real: ...
def u_m(A: Nat) -> Nat: ...
def u_ix(A: Nat, i: Nat) -> Nat: ...
def u_C(A: Nat, r: Nat, i: Nat) -> Real: ...
def u_top() -> Nat: ...
def u_j() -> Nat: ...
def v_n() -> Nat: ...
def v_b(k: Nat) -> Real: ...
def v_d(k: Nat) -> Real: ...

def k_g(i: Nat) -> Real:
    return 0 if i == 0 or i == 8000 else exp(i / 250 - 23)

def k_P4(r: Real, R: Real, k: Nat) -> Real:
    return sum(sum(qm_below_gaussian(u_c(i) * v_d(j) - (u_c(i) * v_d(j) if i == 0 and j == 0 else 0), u_a(i) + v_b(j), 5, r, R, k) for j in range(v_n())) for i in range(u_j()))

@table(z_M(), 12)
def u_d(p: Nat, A: Nat) -> Real:
    return (z_X(p, 0) - nu_X(A, 0)) ** 2 + (z_X(p, 1) - nu_X(A, 1)) ** 2 + (z_X(p, 2) - nu_X(A, 2)) ** 2

def u_g(A: Nat, c: Real, p: Nat, q: Nat) -> Real:
    return g3(z_a(p), z_a(q), c, z_d(p, q), u_d(p, A), u_d(q, A))

@table(12, u_top(), u_top())
def u_G(A: Nat, i: Nat, j: Nat) -> Real:
    return sum(v_d(l) * u_g(A, v_b(l), u_ix(A, i), u_ix(A, j)) for l in range(v_n())) if i < u_m(A) and j < u_m(A) else 0

@table(12, u_top(), u_top())
def u_CG(A: Nat, r: Nat, i: Nat) -> Real:
    return sum(u_G(A, i, j) * u_C(A, r, j) for j in range(u_m(A)))

# The overlaps of the rest with the basis.
@table(z_M(), z_M())
def z_D(p: Nat, q: Nat) -> Real:
    return sum(z_S(p, r) * fx_X(q, r) for r in range(z_M()))

@table(z_M(), z_M())
def z_Y(q: Nat, p: Nat) -> Real:
    return z_S(p, q) + z_D(p, q)

@table(z_M(), 12, u_top())
def u_CS(p: Nat, A: Nat, r: Nat) -> Real:
    return sum(u_C(A, r, i) * (z_S(u_ix(A, i), p) - u_s(A, 0) * z_D(u_ix(A, i), p)) for i in range(u_m(A))) if r < u_m(A) else 0

def u_M(A: Nat, p: Nat, q: Nat) -> Real:
    return sum(u_c(k) * (1 + 1 / u_s(A, k)) * u_g(A, u_a(k), p, q) for k in range(u_n())) - 1 / u_s(A, 0) * sum(u_CS(p, A, r) * u_CS(q, A, r) for r in range(u_m(A)))

@table(z_M(), z_M())
def fx_U0(p: Nat, q: Nat) -> Real:
    return 0 if p < q else sum(nu_Z(A) * u_M(A, p, q) for A in range(12))

@table(z_J(), z_M())
def fx_Z(i: Nat, p: Nat) -> Real:
    return z_S(i, p) + (1 - z_eps()) * z_D(i, p) if i < z_M() else z_S(i, p)

@table(z_J(), z_M())
def fx_B(i: Nat, r: Nat) -> Real:
    return sum(fx_Z(i, p) * fx_R(r, p) for p in range(r + 1))

@table(z_M(), z_M())
def fx_H(p: Nat, q: Nat) -> Real:
    return sum(fx_L(p, r) * fx_L(q, r) for r in range(min(p, q) + 1))

@table(z_M(), z_M())
def fx_RH(q: Nat, r: Nat) -> Real:
    return sum(fx_R(r, p) * fx_H(q, p) for p in range(r + 1))

@table(z_M(), z_M())
def fx_G(p: Nat, q: Nat) -> Real:
    return gt(z_a(p), z_a(q), z_d(p, q))

@table(z_M(), z_M())
def fx_GX(p: Nat, q: Nat) -> Real:
    return sum(fx_G(p, r) * fx_X(q, r) for r in range(z_M()))

@table(z_M(), z_M())
def fx_T(p: Nat, q: Nat) -> Real:
    return 2 / (1 - z_eps()) * fx_H(p, q) - sum(fx_RH(p, r) * fx_RH(q, r) for r in range(z_M())) - z_eps() / (1 - z_eps()) * fx_G(p, q)

def fx_D(i: Nat) -> Real:
    return sqrt(pi / z_a(i)) ** 3 / (z_a(i) * z_w(i)) if z_M() <= i else 0

# The rows of the cover are rounded to whole numbers, whose products are fast.
def fx_sc(i: Nat) -> Real: ...

def floor2(x: Real, i: Nat, n: Nat) -> Nat:
    return i if n == 0 else floor2(x, i if x < real(i + n) else i + n, n // 2)

@table(z_J(), z_M())
def fx_I(i: Nat, r: Nat) -> Nat:
    return 0 if i < z_M() else floor2(fx_B(i, r) / fx_sc(i) + 33554432.5, 0, 33554432)

@table(z_J())
def fx_Is(i: Nat) -> Nat:
    return sum(fx_I(i, r) for r in range(z_M()))

@table(z_J(), z_M())
def fx_C(i: Nat, r: Nat) -> Real:
    return fx_B(i, r) if i < z_M() else fx_sc(i) * (real(fx_I(i, r)) - 33554432)

def fx_CC(i: Nat, j: Nat) -> Real:
    return sum(fx_C(i, r) * fx_C(j, r) for r in range(z_M())) if i < z_M() or j < z_M() else fx_sc(i) * fx_sc(j) * (
        real(sum(fx_I(i, r) * fx_I(j, r) for r in range(z_M()))) - 33554432 * (real(fx_Is(i)) + real(fx_Is(j))) + real(z_M()) * 1125899906842624)

def fx_E(i: Nat) -> Real:
    return 10001 * real(z_J()) * sum((fx_B(i, r) - fx_C(i, r)) ** 2 for r in range(z_M()))

def fx_K(i: Nat, j: Nat) -> Real:
    return 0.9999 * fx_CC(i, j) + (fx_D(i) - fx_E(i) if i == j else 0) - 1 / (2 * pi * (1 - z_eps())) * gj(z_a(i), z_a(j), z_d(i, j))

assert z_eps() < 1 and all(i < z_M() or 0 < z_w(i) for i in range(z_J()))
assert psd(z_M(), lambda p, q: z_S(p, q) - (0.000000000001 * z_S(p, p) if p == q else 0)) and all(psd(z_M(), lambda p, q:
    fx_G(p, q) + (1 if t == 0 else 1 - z_eps()) * fx_GX(p, q) - (0.000000000001 * z_S(p, p) if p == q else 0)) for t in range(2))
assert all(0 <= u_c(k) and 0 < u_s(A, k) and u_id(A, k) < z_n() and z_a(u_id(A, k)) < u_a(k) and (u_j() <= k or u_s(A, k) == u_s(A, 0)) for A in range(12) for k in range(u_n()))
assert (0 < u_j() and u_j() <= u_n() and 0 < v_n() and u_a(0) + v_b(0) == 0 and all(0 <= u_a(i) + v_b(j) for i in range(u_j()) for j in range(v_n()))
    and all(1 - u_c(0) * v_d(0) <= k_P4(k_g(i), k_g(i + 1), 0) + sum(min(0, k_P4(k_g(i), k_g(i + 1), k + 1)) for k in range(5)) for i in range(8000)))
assert all(all(u_ix(A, i) < z_M() and all(0 < 2 * z_a(u_ix(A, i)) + v_b(l) for l in range(v_n())) for i in range(u_m(A)))
    and psd(u_m(A), lambda r, s: (1 if r == s else 0) - sum(u_C(A, r, i) * u_CG(A, s, i) for i in range(u_m(A)))) for A in range(12))
assert psd(z_J(), lambda i, j: 2 * fx_K(i, j) if j < i else fx_K(i, j) if i == j else 0)

def ln_n() -> Nat: ...
def ln_w(j: Nat) -> Real: ...
def ln_b(j: Nat) -> Real: ...
def ln_a(j: Nat) -> Real: ...
def ln_k(j: Nat) -> Nat: ...
def ln_s(j: Nat) -> Nat: ...
def ln_ny() -> Nat: ...
def ln_yw(j: Nat) -> Real: ...
def ln_yb(j: Nat) -> Real: ...
def ln_ya(j: Nat) -> Real: ...
def ln_Om() -> Real: ...
def ln_U() -> Real: ...
def ln_m() -> Nat: ...
def ln_g(j: Nat) -> Real: ...

def ln_e(j: Nat) -> Real:
    return tl_e(ln_k(j)) if ln_s(j) == 0 else -tl_e(ln_k(j))

def ln_y(A: Real) -> Real:
    return sum(ln_yw(j) * erf(ln_yb(j) * (A - ln_ya(j))) for j in range(ln_ny()))

def ln_yd(j: Nat) -> Real:
    return ln_yw(j) * (2 / sqrt(pi)) * ln_yb(j)

def ln_up(b: Real, a: Real, m: Real, r: Real, U: Real) -> Real:
    return max(exp(-b * (abs(m - a) + r) ** 2) * U, exp(-b * max(abs(m - a) - r, 0) ** 2) * U)

def ln_c1() -> Real:
    return ln_Om() / 4 * (0.024 / 0.11) ** 2

def ln_y1(s: Real, m: Real, r: Real) -> Real:
    return sum(ln_up(ln_yb(j) ** 2, ln_ya(j), m, r, s * ln_yd(j)) for j in range(ln_ny()))

def ln_B(s: Real, m: Real, r: Real) -> Real:
    return ln_c1() * ln_y1(-s, m, r) + sum(ln_up(ln_b(j), ln_a(j), m, r, s * (ln_w(j) * tl_p(ln_k(j)))) for j in range(ln_n()))

def ln_C(m: Real, r: Real) -> Real:
    return ln_c1() * max(ln_y1(1, m, r), ln_y1(-1, m, r)) ** 2 + sum(ln_up(ln_b(j), ln_a(j), m, r,
        ln_w(j) * (0.5001 * ln_b(j) ** 2 * (abs(m - ln_a(j)) + r) ** 2 - tl_r(ln_k(j)))) for j in range(ln_n()))

def ln_R(m: Real, r: Real) -> Real:
    return ((ln_Om() + 0.11 ** 2 / ln_Om()) / 4 - 0.11 / 2 + ln_c1() * 34 - ln_U()
        + 0.024 ** 2 / 2 * (abs(ln_y(m)) + sum(abs(ln_yd(j)) for j in range(ln_ny())) * r) ** 2
        + sum(ln_up(ln_b(j), ln_a(j), m, r, ln_w(j) * (hf_E() - tl_L(ln_k(j)) - ln_e(j) * m + abs(ln_e(j)) * r)) for j in range(ln_n())))

def ln_cell(m: Real, r: Real) -> Real:
    C = ln_C(m, r)
    return max(C, 34 * max(ln_B(1, m, r), ln_B(-1, m, r)) ** 2 - ln_R(m, r) * C)

def ln_mesh(i: Nat) -> Real:
    return ln_g(i // 1000) + (ln_g(i // 1000 + 1) - ln_g(i // 1000)) * (i % 1000) / 1000

assert 0 < ln_Om() and 0 < ln_m() and ln_mesh(0) <= -(34 * f_max()) and 34 * f_max() <= ln_mesh(ln_m())
assert all(0 <= ln_w(j) and 0 <= ln_b(j) and ln_k(j) < tl_n() for j in range(ln_n()))
assert all(ln_cell((ln_mesh(i) + ln_mesh(i + 1)) / 2, (ln_mesh(i + 1) - ln_mesh(i)) / 2) < 0 for i in range(ln_m()))

def f_n() -> Nat: ...
def f_c(j: Nat) -> Real: ...
def f_a(j: Nat, d: Nat) -> Real: ...
def f_X(j: Nat, d: Nat) -> Real: ...
def k_n() -> Nat: ...
def k_a(s: Nat) -> Real: ...
def k_c(s: Nat) -> Real: ...
def k_u(s: Nat) -> Real: ...
def h_n() -> Nat: ...
def h_Y(j: Nat, d: Nat) -> Real: ...
def h_q(k: Nat, s: Nat, j: Nat) -> Real: ...
def tm_n() -> Nat: ...
def tm_off(s: Nat) -> Nat: ...
def tm_s(t: Nat) -> Nat: ...
def pr_n() -> Nat: ...
def pr_p(m: Nat) -> Nat: ...
def pr_q(m: Nat) -> Nat: ...
def pr_d(m: Nat) -> Nat: ...
def pr_ix(p: Nat, d: Nat) -> Nat: ...
def pr_off(d: Nat) -> Nat: ...
def gr_n(d: Nat) -> Nat: ...
def gr_k(d: Nat, i: Nat) -> Real: ...

def h_X(j: Nat, d: Nat) -> Real:
    return nu_X(j, d) if j < 12 else h_Y(j, d)

def f_P(j: Nat, d: Nat) -> Real:
    return 0 if d == 2 else f_X(j, d)

# Coefficient k of the polynomial in factor d of term j of f, differentiated along e.
def f_q(j: Nat, e: Nat, d: Nat, k: Nat) -> Real:
    return ((1 if k == 0 else -2 * f_a(j, d) if k == 2 else 0) if e == d else (1 if k == 1 else 0)) if d == 2 else (
        (-2 * f_a(j, d) if k == 1 else 0) if e == d else (1 if k == 0 else 0))

def f_PP(i: Nat, j: Nat, d: Nat) -> Real:
    return (f_a(i, d) * f_P(i, d) + f_a(j, d) * f_P(j, d)) / (f_a(i, d) + f_a(j, d))

def f_sh(j: Nat, e: Nat, d: Nat, P: Real, k: Nat) -> Real:
    return (f_q(j, e, d, 0) + f_q(j, e, d, 1) * (P - f_P(j, d)) + f_q(j, e, d, 2) * (P - f_P(j, d)) ** 2 if k == 0
        else f_q(j, e, d, 1) + 2 * f_q(j, e, d, 2) * (P - f_P(j, d)) if k == 1 else f_q(j, e, d, 2) if k == 2 else 0)

def f_qq(i: Nat, j: Nat, e: Nat, d: Nat, k: Nat) -> Real:
    return exp(-(f_a(i, d) * f_a(j, d) / (f_a(i, d) + f_a(j, d))) * (f_P(i, d) - f_P(j, d)) ** 2) * sum(
        f_sh(i, e, d, f_PP(i, j, d), l) * f_sh(j, e, d, f_PP(i, j, d), k - l) for l in range(k + 1))

# Five families of separable terms: f, its z derivative, its squared gradient, the reserve, and the mean field.
def tm_cnt(s: Nat) -> Nat:
    return f_n() if s < 2 else 3 * f_n() * f_n() if s == 2 else z_n() - z_J() if s == 3 else k_n() * h_n()

def tm_a(s: Nat, j: Nat, d: Nat) -> Real:
    return f_a(j, d) if s < 2 else f_a(j // f_n() % f_n(), d) + f_a(j % f_n(), d) if s == 2 else z_a(z_J() + j) if s == 3 else k_a(j // h_n())

def tm_P(s: Nat, j: Nat, d: Nat) -> Real:
    return f_P(j, d) if s < 2 else f_PP(j // f_n() % f_n(), j % f_n(), d) if s == 2 else z_X(z_J() + j, d) if s == 3 else h_X(j % h_n(), d)

def tm_q(s: Nat, j: Nat, d: Nat, k: Nat) -> Real:
    return f_q(j, 3 - s, d, k) if s < 2 else f_qq(j // f_n() % f_n(), j % f_n(), j // f_n() // f_n(), d, k) if s == 2 else real(1) if k == 0 else 0

def f_w(i: Nat, j: Nat) -> Real:
    return real(2) if j < i else real(1) if i == j else 0

def tm_c(v: Nat, j: Nat) -> Real:
    return f_c(j) if v < 2 else f_w(j // f_n() % f_n(), j % f_n()) * (f_c(j // f_n() % f_n()) * f_c(j % f_n())) if v == 2 else z_v(j) if v == 3 else (
        k_c(j // h_n()) * h_q(v - 4, j // h_n(), j % h_n()) - (k_u(j // h_n()) * nu_Z(j % h_n()) if j % h_n() < 12 else 0))

@table(tm_n(), 3)
def tf_a(t: Nat, d: Nat) -> Real:
    return tm_a(tm_s(t), t - tm_off(tm_s(t)), d)

@table(tm_n(), 3)
def tf_P(t: Nat, d: Nat) -> Real:
    return tm_P(tm_s(t), t - tm_off(tm_s(t)), d)

@table(tm_n(), 3, 5)
def tf_q(t: Nat, d: Nat, k: Nat) -> Real:
    return tm_q(tm_s(t), t - tm_off(tm_s(t)), d, k)

def tv_n(v: Nat) -> Nat:
    return tm_cnt(min(v, 4))

def tv_t(v: Nat, j: Nat) -> Nat:
    return tm_off(min(v, 4)) + j

@table(4 + tl_n(), tm_n())
def tv_c(v: Nat, j: Nat) -> Real:
    return tm_c(v, j) if j < tv_n(v) else 0

@table(4 + tl_n(), tm_n())
def tv_z(v: Nat, j: Nat) -> Nat:
    return 0 if (v < 4 or 12 <= j % h_n()) and tv_c(v, j) == 0 else 1

def pr_id(p: Nat, q: Nat, d: Nat) -> Nat:
    return pr_off(d) + max(pr_ix(p, d), pr_ix(q, d)) * (max(pr_ix(p, d), pr_ix(q, d)) + 1) // 2 + min(pr_ix(p, d), pr_ix(q, d))

assert all(0 < f_a(j, d) for j in range(f_n()) for d in range(3)) and all(0 < k_a(s) for s in range(k_n())) and 12 <= h_n()
assert all(tm_s(tm_off(s) + j) == s and all(0 < tf_a(tm_off(s) + j, d) for d in range(3)) for s in range(5) for j in range(tm_cnt(s)))
assert all(gr_k(d, i) < gr_k(d, i + 1) for d in range(3) for i in range(gr_n(d)))
assert all(pr_d(pr_id(p, q, d)) == d and (
    z_a(pr_p(pr_id(p, q, d))) == z_a(p) and z_X(pr_p(pr_id(p, q, d)), d) == z_X(p, d) and z_a(pr_q(pr_id(p, q, d))) == z_a(q) and z_X(pr_q(pr_id(p, q, d)), d) == z_X(q, d) or
    z_a(pr_p(pr_id(p, q, d))) == z_a(q) and z_X(pr_p(pr_id(p, q, d)), d) == z_X(q, d) and z_a(pr_q(pr_id(p, q, d))) == z_a(p) and z_X(pr_q(pr_id(p, q, d)), d) == z_X(p, d))
    for p in range(z_M()) for q in range(z_M()) for d in range(3))
assert sum(abs(f_c(j)) / (2 * sqrt(f_a(j, 2))) for j in range(f_n())) <= f_max()

@table(pr_n())
def pr_a(m: Nat) -> Real:
    return z_a(pr_p(m)) + z_a(pr_q(m))

@table(pr_n())
def pr_P(m: Nat) -> Real:
    return (z_a(pr_p(m)) * z_X(pr_p(m), pr_d(m)) + z_a(pr_q(m)) * z_X(pr_q(m), pr_d(m))) / pr_a(m)

@table(pr_n())
def pr_K(m: Nat) -> Real:
    return exp(-(z_a(pr_p(m)) * z_a(pr_q(m)) / pr_a(m)) * (z_X(pr_p(m), pr_d(m)) - z_X(pr_q(m), pr_d(m))) ** 2)

def pt_1(m: Nat, t: Nat) -> Real:
    d = pr_d(m)
    v = 1 / (tf_a(t, d) + pr_a(m))
    D = pr_P(m) - tf_P(t, d)
    s = pr_a(m) * v * D
    return pr_K(m) * exp(-(tf_a(t, d) * s * D)) * sqrt(pi * v) * (tf_q(t, d, 0) + s * (tf_q(t, d, 1) + s * (tf_q(t, d, 2) + s * (tf_q(t, d, 3) + s * tf_q(t, d, 4))))
        + v * (0.5 * tf_q(t, d, 2) + 1.5 * s * tf_q(t, d, 3) + (3 * s * s + 0.75 * v) * tf_q(t, d, 4)))

def tu_n() -> Nat: ...
def tu_t(u: Nat) -> Nat: ...
def tu_u(v: Nat, j: Nat) -> Nat: ...

@table(pr_n(), tu_n())
def pt_2(m: Nat, u: Nat) -> Real:
    return pt_1(m, tu_t(u))

@table(4 + tl_n(), z_M(), z_M())
def pt_M0(v: Nat, p: Nat, q: Nat) -> Real:
    x = pr_id(p, q, 0)
    y = pr_id(p, q, 1)
    z = pr_id(p, q, 2)
    return 0 if p < q or v == 3 else sum(0 if tv_z(v, j) == 0 else tv_c(v, j) * (pt_2(x, tu_u(v, j)) * pt_2(y, tu_u(v, j)) * pt_2(z, tu_u(v, j))) for j in range(tv_n(v)))

def pt_M(v: Nat, p: Nat, q: Nat) -> Real:
    return pt_M0(v, max(p, q), min(p, q))

# The second derivative's polynomial.
def tf_q2(t: Nat, d: Nat, k: Nat) -> Real:
    return ((real(k) + 2) * (real(k) + 1) * tf_q(t, d, k + 2) if k < 3 else 0) - (2 * tf_a(t, d) * (2 * real(k) + 1) * tf_q(t, d, k) if k < 5 else 0) + (4 * tf_a(t, d) ** 2 * tf_q(t, d, k - 2) if 2 <= k else 0)

def en_sup(t: Nat, d: Nat, m: Real, r: Real) -> Real:
    return (abs(sum(tf_q2(t, d, k) * m ** k for k in range(7))) + sum(abs(tf_q2(t, d, k)) * ((abs(m) + r) ** k - abs(m) ** k) for k in range(7))) * exp(-tf_a(t, d) * max(abs(m) - r, 0) ** 2)

def en_2(t: Nat, d: Nat, m: Real, r: Real) -> Real:
    return max(en_sup(t, d, m - r / 2, r / 2), en_sup(t, d, m + r / 2, r / 2))

def en_4(t: Nat, d: Nat, m: Real, r: Real) -> Real:
    return max(en_2(t, d, m - r / 2, r / 2), en_2(t, d, m + r / 2, r / 2))

def en_8(t: Nat, d: Nat, m: Real, r: Real) -> Real:
    return max(en_4(t, d, m - r / 2, r / 2), en_4(t, d, m + r / 2, r / 2))

gr_top = max(max(gr_n(0), gr_n(1)), gr_n(2)) + 1

@table(tm_n(), 3, gr_top)
def en_cell(t: Nat, d: Nat, i: Nat) -> Real:
    h = gr_k(d, i + 1) - gr_k(d, i)
    return h ** 2 / 8 * en_8(t, d, gr_k(d, i) + h / 2 - tf_P(t, d), h / 2)

@table(3, gr_top, tm_n())
def en_v(d: Nat, i: Nat, t: Nat) -> Real:
    return sum(tf_q(t, d, k) * (gr_k(d, i) - tf_P(t, d)) ** k for k in range(5)) * exp(-tf_a(t, d) * (gr_k(d, i) - tf_P(t, d)) ** 2)

def en_tail(t: Nat, d: Nat, g: Real) -> Real:
    return sum(abs(tf_q(t, d, k)) * sqrt(max(g, 0) ** 2 + 2 / tf_a(t, d)) ** k for k in range(5)) * exp(-tf_a(t, d) * max(g, 0) ** 2)

@table(3, gr_top, tm_n())
def en_e(d: Nat, i: Nat, t: Nat) -> Real:
    return max(0, max(en_tail(t, d, tf_P(t, d) - gr_k(d, i)) + abs(en_v(d, i, t)) if i == 0 else en_cell(t, d, i - 1),
        en_cell(t, d, i) if i < gr_n(d) else en_tail(t, d, gr_k(d, i) - tf_P(t, d)) + abs(en_v(d, i, t))))

@table(3, 3, gr_top, tm_n())
def en_f(w: Nat, d: Nat, i: Nat, t: Nat) -> Real:
    return en_v(d, i, t) if w == 0 else abs(en_v(d, i, t)) + en_e(d, i, t) if w == 1 else abs(en_v(d, i, t))

# The terms whose coefficient isn't zero.
def tv_m(v: Nat) -> Nat: ...
def tv_L(v: Nat, a: Nat) -> Nat: ...

assert all(all(tv_L(v, a) < tv_n(v) for a in range(tv_m(v))) and all(sum(1 if tv_L(v, a) == j else 0 for a in range(tv_m(v))) == 1 or tv_c(v, j) == 0 for j in range(tv_n(v))) for v in range(4 + tl_n()))

assert all(v == 3 or tu_t(tu_u(v, j)) == tv_t(v, j) or tv_c(v, j) == 0 for v in range(4 + tl_n()) for j in range(tv_n(v)))

def tv_top() -> Nat: ...

@table(4 + tl_n(), 3, 3, gr_top, tv_top())
def en_x(v: Nat, w: Nat, d: Nat, i: Nat, a: Nat) -> Real:
    return ((tv_c(v, tv_L(v, a)) if w == 0 else abs(tv_c(v, tv_L(v, a)))) if d == 0 else 1) * en_f(w, d, i, tv_t(v, tv_L(v, a))) if a < tv_m(v) else 0

@table(4 + tl_n(), 3, gr_n(0) + 1, gr_n(1) + 1, tv_top())
def en_xy(v: Nat, w: Nat, i: Nat, j: Nat, a: Nat) -> Real:
    return en_x(v, w, 0, i, a) * en_x(v, w, 1, j, a)

@table(4 + tl_n(), 3, gr_n(0) + 1, gr_n(1) + 1, gr_n(2) + 1)
def en_N(v: Nat, w: Nat, i: Nat, j: Nat, l: Nat) -> Real:
    return sum(en_xy(v, w, i, j, a) * en_x(v, w, 2, l, a) for a in range(tv_m(v)))

def ht_plus(m: Nat, c: Real) -> Real:
    return exp(-pr_a(m) * (c - pr_P(m)) ** 2) / (2 * pr_a(m)) + (pr_P(m) - c) * sqrt(pi / pr_a(m)) * (1 - erf(sqrt(pr_a(m)) * (c - pr_P(m)))) / 2

@table(pr_n(), gr_top)
def ht_p(m: Nat, i: Nat) -> Real:
    return ht_plus(m, gr_k(pr_d(m), i))

def ht_ramp(m: Nat, i: Nat) -> Real:
    return sqrt(pi / pr_a(m)) if i == 0 else (ht_p(m, i - 1) - ht_p(m, i)) / (gr_k(pr_d(m), i) - gr_k(pr_d(m), i - 1)) if i <= gr_n(pr_d(m)) else 0

@table(pr_n(), gr_top)
def ht_1(m: Nat, i: Nat) -> Real:
    return pr_K(m) * (ht_ramp(m, i) - ht_ramp(m, i + 1))

def s_n() -> Nat: ...
def s_a(k: Nat) -> Real: ...
def s_c(k: Nat) -> Real: ...
def r_n() -> Nat: ...
def r_b(k: Nat) -> Real: ...
def r_d(k: Nat) -> Real: ...
def k_B() -> Real: ...

def k_P1(r: Real, R: Real, k: Nat) -> Real:
    return qm_below_poles(0, 1, 4, r, R, k) + sum(qm_below_gaussian(-k_c(j), k_a(j), 4, r, R, k) for j in range(k_n())) + sum(qm_below_gaussian(-s_c(j), s_a(j), 4, r, R, k) for j in range(s_n()))

def k_P2(r: Real, R: Real, k: Nat) -> Real:
    return qm_below_poles((1 - z_tau()) / 272, -1, 4, r, R, k) + sum(qm_below_gaussian(k_u(j), k_a(j), 4, r, R, k) for j in range(k_n())) + sum(qm_below_gaussian(u_c(j), u_a(j), 4, r, R, k) for j in range(u_n()))

def k_P3(r: Real, R: Real, k: Nat) -> Real:
    return sum(sum(qm_below_gaussian(s_c(i) * r_d(j) - (s_c(i) * r_d(j) if i == 0 and j == 0 else 0), s_a(i) + r_b(j), 4, r, R, k) for j in range(r_n())) for i in range(s_n()))

assert 0 < z_tau() and z_tau() < 1 and 0 < s_n() and 0 < r_n() and s_a(0) + r_b(0) == 0
assert all(0 <= k_c(j) for j in range(k_n())) and all(0 < u_a(j) for j in range(u_n())) and all(0 < s_a(i) and 0 < s_c(i) and all(0 <= s_a(i) + r_b(j) for j in range(r_n())) for i in range(s_n()))
assert all(-0.000000001 <= k_P1(k_g(i), k_g(i + 1), 0) + sum(min(0, k_P1(k_g(i), k_g(i + 1), k + 1)) for k in range(4)) for i in range(8000))
assert all(-k_B() <= k_P2(k_g(i), k_g(i + 1), 0) + sum(min(0, k_P2(k_g(i), k_g(i + 1), k + 1)) for k in range(4)) for i in range(8000))
assert all(1 - s_c(0) * r_d(0) <= k_P3(k_g(i), k_g(i + 1), 0) + sum(min(0, k_P3(k_g(i), k_g(i + 1), k + 1)) for k in range(4)) for i in range(8000))

def h_E(k: Nat) -> Real:
    return nu_E - 561 * 0.000000001 - 34 * (34 * k_B()) - sum(k_c(s) * (17 + sum(sum(h_q(k, s, i) * exp(-k_a(s) * ((h_X(i, 0) - h_X(j, 0)) ** 2 + (h_X(i, 1) - h_X(j, 1)) ** 2 + (h_X(i, 2) - h_X(j, 2)) ** 2)) * h_q(k, s, j)
        for j in range(h_n())) for i in range(h_n())) / 2) for s in range(k_n()))

def on_mu(k: Nat) -> Real: ...
def on_th() -> Real: ...
def on_e0() -> Real: ...
def on_X(k: Nat, q: Nat, p: Nat) -> Real: ...

def on_v(k: Nat, i: Nat, j: Nat, l: Nat) -> Real:
    return en_N(4 + k, 0, i, j, l) - tl_e(k) * en_N(0, 0, i, j, l) + 2 * tl_p(k) * en_N(1, 0, i, j, l) - tl_r(k) * en_N(2, 0, i, j, l) - on_mu(k)

def on_d(v: Nat, i: Nat, j: Nat, l: Nat) -> Real:
    return en_N(v, 1, i, j, l) - en_N(v, 2, i, j, l)

def on_e(k: Nat, i: Nat, j: Nat, l: Nat) -> Real:
    return on_d(4 + k, i, j, l) + abs(tl_e(k)) * on_d(0, i, j, l) + abs(2 * tl_p(k)) * on_d(1, i, j, l) + abs(tl_r(k)) * on_d(2, i, j, l)

@table(tl_n(), gr_n(0) + 1, gr_n(1) + 1, gr_n(2) + 1)
def on_w(k: Nat, i: Nat, j: Nat, l: Nat) -> Real:
    return (en_N(3, 0, i, j, l) - on_d(3, i, j, l) - z_kap() + on_v(k, i, j, l) - abs(on_e(k, i, j, l))) / (1 + on_th() + abs(on_e(k, i, j, l)) / on_e0())

assert 0 < on_th() and 0 < on_e0() and all(0 < on_w(k, i, j, l) for k in range(tl_n()) for i in range(gr_n(0) + 1) for j in range(gr_n(1) + 1) for l in range(gr_n(2) + 1))

@table(tl_n(), 3, gr_n(0) + 1, gr_n(1) + 1, gr_n(2) + 1)
def on_N(k: Nat, w: Nat, i: Nat, j: Nat, l: Nat) -> Real:
    return (1 if w == 0 else on_v(k, i, j, l) if w == 1 else on_v(k, i, j, l) ** 2 + abs(on_e(k, i, j, l)) * on_e0()) / on_w(k, i, j, l)

# The sums over the grid leave out the nodes at which a product of two basis functions is negligible.
def ht_lo(m: Nat) -> Nat: ...
def ht_n(m: Nat) -> Nat: ...
def hz_n() -> Nat: ...
def hz_m(a: Nat) -> Nat: ...
def hz_off(a: Nat) -> Nat: ...
def hz_i(a: Nat) -> Nat: ...
def hz_j(a: Nat) -> Nat: ...
def hz_nj(a: Nat) -> Nat: ...
def hy_lo(b: Nat) -> Nat: ...
def hy_c(b: Nat) -> Nat: ...
def hy_n() -> Nat: ...
def hy_m(b: Nat) -> Nat: ...
def hy_z(b: Nat) -> Nat: ...
def hy_id(p: Nat, q: Nat) -> Nat: ...
def on_max() -> Real: ...
def on_sc(p: Nat) -> Real: ...

assert all(abs(on_N(k, w, i, j, l)) <= on_max() for k in range(tl_n()) for w in range(3) for i in range(gr_n(0) + 1) for j in range(gr_n(1) + 1) for l in range(gr_n(2) + 1))
assert all(0 < on_sc(p) and all(hy_id(p, q) == 0 or hy_m(hy_id(p, q)) == pr_id(p, q, 1) and hz_m(hy_z(hy_id(p, q))) == pr_id(p, q, 2)
    and hy_id(p, q) < hy_n() and hy_lo(hy_id(p, q)) <= ht_lo(pr_id(p, q, 0)) and ht_lo(pr_id(p, q, 0)) + ht_n(pr_id(p, q, 0)) <= hy_lo(hy_id(p, q)) + hy_c(hy_id(p, q))
    and all(ht_lo(pr_id(p, q, d)) + ht_n(pr_id(p, q, d)) <= gr_n(d) + 1 for d in range(3)) for q in range(p + 1)) for p in range(z_M()))

def hz_t(a: Nat, i: Nat, j: Nat) -> Nat:
    return hz_off(a) + (i - hz_i(a)) * hz_nj(a) + (j - hz_j(a))

def hz_find(t: Nat, a: Nat, n: Nat) -> Nat:
    return a if n == 0 else hz_find(t, a if t < hz_off(min(a + n, hz_n())) else a + n, n // 2)

@table(hz_off(hz_n()))
def zt_a(t: Nat) -> Nat:
    return hz_find(t, 0, 8192)

def zt_i(t: Nat) -> Nat:
    return hz_i(zt_a(t)) + (t - hz_off(zt_a(t))) // hz_nj(zt_a(t))

def zt_j(t: Nat) -> Nat:
    return hz_j(zt_a(t)) + (t - hz_off(zt_a(t))) % hz_nj(zt_a(t))

assert all(zt_a(hz_t(hy_z(b), hy_lo(b) + i, ht_lo(hy_m(b)) + j)) == hy_z(b) and zt_i(hz_t(hy_z(b), hy_lo(b) + i, ht_lo(hy_m(b)) + j)) == hy_lo(b) + i
    and zt_j(hz_t(hy_z(b), hy_lo(b) + i, ht_lo(hy_m(b)) + j)) == ht_lo(hy_m(b)) + j for b in range(hy_n()) for i in range(hy_c(b)) for j in range(ht_n(hy_m(b))))

@table(tl_n(), 3, hz_off(hz_n()))
def on_Z(k: Nat, w: Nat, t: Nat) -> Real:
    m = hz_m(zt_a(t))
    i = zt_i(t)
    j = zt_j(t)
    o = ht_lo(m)
    return sum(ht_1(m, o + l) * on_N(k, w, i, j, o + l) for l in range(ht_n(m)))

@table(tl_n(), 3, hy_n(), gr_n(0) + 1)
def on_YZ(k: Nat, w: Nat, b: Nat, i: Nat) -> Real:
    m = hy_m(b)
    o = ht_lo(m)
    a = hy_z(b)
    return sum(ht_1(m, o + j) * on_Z(k, w, hz_t(a, i, o + j)) for j in range(ht_n(m))) if hy_lo(b) <= i and i < hy_lo(b) + hy_c(b) else 0

@table(tl_n(), 3, z_M(), z_M())
def on_A0(k: Nat, w: Nat, p: Nat, q: Nat) -> Real:
    m = pr_id(p, q, 0)
    o = ht_lo(m)
    b = hy_id(p, q)
    return 0 if b == 0 else sum(ht_1(m, o + i) * on_YZ(k, w, b, o + i) for i in range(ht_n(m)))

@table(3, pr_n())
def ht_all(d: Nat, m: Nat) -> Real:
    return sum(abs(ht_1(m, i)) for i in range(gr_n(d) + 1))

@table(3, pr_n())
def ht_out(d: Nat, m: Nat) -> Real:
    return ht_all(d, m) - sum(abs(ht_1(m, ht_lo(m) + i)) for i in range(ht_n(m)))

def on_E(p: Nat, q: Nat) -> Real:
    x = pr_id(p, q, 0)
    y = pr_id(p, q, 1)
    z = pr_id(p, q, 2)
    return ht_all(0, x) * (ht_all(1, y) * (ht_all(2, z) * on_max())) if hy_id(p, q) == 0 else (ht_out(0, x) * (ht_all(1, y) * (ht_all(2, z) * on_max()))
        + ht_all(0, x) * (ht_out(1, y) * (ht_all(2, z) * on_max()) + ht_all(1, y) * (ht_out(2, z) * on_max() + ht_all(2, z) * 0)))

@table(z_M())
def on_R(p: Nat) -> Real:
    return sum(2 * on_E(max(p, q), min(p, q)) * (on_sc(q) / on_sc(p)) for q in range(z_M()))

@table(tl_n(), 3, z_M(), z_M())
def on_A(k: Nat, w: Nat, q: Nat, p: Nat) -> Real:
    return on_A0(k, w, max(p, q), min(p, q)) + (z_D(p, q) if w == 1 else on_R(p) if p == q else 0)

@table(tl_n(), z_M(), z_M())
def on_At(k: Nat, p: Nat, q: Nat) -> Real:
    return on_A(k, 0, q, p)

@table(tl_n(), z_M(), z_M())
def on_L(k: Nat, q: Nat, r: Nat) -> Real:
    return 2 * on_A(k, 1, q, r) - sum(on_At(k, r, s) * on_X(k, q, s) for s in range(z_M()))

def on_H(k: Nat, p: Nat, q: Nat) -> Real:
    return (z_tau() * fx_T(p, q) - fx_U0(max(p, q), min(p, q))
        + (pt_M(4 + k, p, q) - tl_e(k) * pt_M(0, p, q) + 2 * tl_p(k) * pt_M(1, p, q) - tl_r(k) * pt_M(2, p, q) - on_mu(k) * z_S(p, q))
        - on_A(k, 2, q, p) + sum(on_X(k, p, r) * on_L(k, q, r) for r in range(z_M())))

def si_m() -> Nat: ...
def si_n(a: Nat) -> Nat: ...
def si_p(a: Nat, i: Nat) -> Nat: ...
def si_c(a: Nat, i: Nat) -> Real: ...
def pa_n() -> Nat: ...
def pa_a(k: Nat) -> Nat: ...
def pa_b(k: Nat) -> Nat: ...

assert all(si_p(a, i) < z_M() for a in range(si_m()) for i in range(si_n(a)))
assert all(pa_a(k) < si_m() and pa_b(k) < si_m() and all(0 < 2 * z_a(si_p(pa_a(k), i)) * z_a(si_p(pa_b(k), j)) + r_b(n) * (z_a(si_p(pa_a(k), i)) + z_a(si_p(pa_b(k), j)))
    for i in range(si_n(pa_a(k))) for j in range(si_n(pa_b(k))) for n in range(r_n())) for k in range(pa_n()))

@table(z_M(), z_M())
def z_K(p: Nat, q: Nat) -> Real:
    return exp(-(z_a(p) * z_a(q) / (z_a(p) + z_a(q))) * z_d(p, q))

@table(z_M(), z_M(), 3)
def z_P(p: Nat, q: Nat, k: Nat) -> Real:
    return (z_a(p) * z_X(p, k) + z_a(q) * z_X(q, k)) / (z_a(p) + z_a(q))

def g4(p: Real, q: Real, b: Real, d: Real) -> Real:
    e = p * q + b * (p + q)
    return exp(-(b * p * q / e) * d) * (pi / sqrt(e)) ** 3

def r4(p: Nat, q: Nat, r: Nat, s: Nat) -> Real:
    d = (z_P(p, r, 0) - z_P(q, s, 0)) ** 2 + (z_P(p, r, 1) - z_P(q, s, 1)) ** 2 + (z_P(p, r, 2) - z_P(q, s, 2)) ** 2
    return z_K(p, r) * z_K(q, s) * sum(r_d(n) * g4(z_a(p) + z_a(r), z_a(q) + z_a(s), r_b(n), d) for n in range(r_n()))

def si_R(a: Nat, b: Nat, c: Nat, d: Nat) -> Real:
    return sum(si_c(a, i) * sum(si_c(b, j) * sum(si_c(c, k) * sum(si_c(d, l) * r4(si_p(a, i), si_p(b, j), si_p(c, k), si_p(d, l))
        for l in range(si_n(d))) for k in range(si_n(c))) for j in range(si_n(b))) for i in range(si_n(a)))

@table(pa_n(), pa_n(), 2)
def pa_R0(k: Nat, l: Nat, x: Nat) -> Real:
    return si_R(pa_a(k), pa_b(k), pa_a(l), pa_b(l)) if x == 0 else si_R(pa_a(k), pa_b(k), pa_b(l), pa_a(l))

def sgn(s: Nat) -> Real:
    return 1 if s == 0 else -1

@table(2, pa_n(), pa_n())
def pa_R(s: Nat, k: Nat, l: Nat) -> Real:
    return pa_R0(k, l, 0) + sgn(s) * pa_R0(k, l, 1)

@table(si_m(), z_M())
def si_E(a: Nat, p: Nat) -> Real:
    return sum(si_c(a, i) if si_p(a, i) == p else 0 for i in range(si_n(a)))

def pe_r(s: Nat) -> Nat: ...
def pe_n() -> Nat: ...
def pe_s(j: Nat) -> Nat: ...
def pe_d(j: Nat) -> Nat: ...
def pe_o(j: Nat) -> Nat: ...
def pe_al(k: Nat, s: Nat, g: Nat, j: Nat) -> Real: ...
def pe_flat(k: Nat, s: Nat, j: Nat) -> Real: ...
def pe_C(k: Nat, i: Nat, p: Nat) -> Real: ...
def pe_D(k: Nat, a: Nat, i: Nat) -> Real: ...
def pe_F(k: Nat, a: Nat, i: Nat) -> Real: ...

pe_top = max(pe_r(0), pe_r(1))

def pe_L(k: Nat, s: Nat, j: Nat, t: Nat) -> Real:
    return pe_flat(k, s, pe_o(j) + t)

assert all(pe_s(j) + t < pa_n() and pa_a(pe_s(j) + t) == pa_a(j) for j in range(pa_n()) for t in range(pe_d(j)))

@table(tl_n(), 2, pe_top, pa_n())
def pe_T(k: Nat, s: Nat, g: Nat, l: Nat) -> Real:
    return sum(sum(pe_al(k, s, g, j) * pe_L(k, s, j, t) if pe_s(j) + t == l else 0 for t in range(pe_d(j))) if pa_a(l) == pa_a(j) else 0 for j in range(pa_n()))

@table(tl_n(), 2, pe_top, pa_n())
def pe_RT(k: Nat, s: Nat, g: Nat, j: Nat) -> Real:
    return sum(pa_R(s, j, l) * pe_T(k, s, g, l) for l in range(pa_n()))

assert all(psd(pe_r(s), lambda g, h: (0.5 if g == h else 0) - sum(pe_T(k, s, g, j) * pe_RT(k, s, h, j) + pe_al(k, s, g, j) * pe_al(k, s, h, j) for j in range(pa_n()))) for k in range(tl_n()) for s in range(2))

@table(2, si_m(), pa_n() // 32 + 1)
def pe_has(x: Nat, a: Nat, b: Nat) -> Nat:
    return sum(1 if 32 * b + t < pa_n() and (pa_a(32 * b + t) if x == 0 else pa_b(32 * b + t)) == a else 0 for t in range(32))

@table(tl_n(), 2, pe_top, pe_n(), si_m())
def pe_A1(k: Nat, s: Nat, g: Nat, i: Nat, a: Nat) -> Real:
    return sum(0 if pe_has(0, a, b) == 0 else sum(pe_T(k, s, g, 32 * b + t) * pe_D(k, pa_b(32 * b + t), i) if 32 * b + t < pa_n() and pa_a(32 * b + t) == a else 0 for t in range(32)) for b in range(pa_n() // 32 + 1))

@table(tl_n(), 2, pe_top, pe_n(), si_m())
def pe_A2(k: Nat, s: Nat, g: Nat, i: Nat, a: Nat) -> Real:
    return sum(0 if pe_has(1, a, b) == 0 else sum(sgn(s) * pe_T(k, s, g, 32 * b + t) * pe_F(k, pa_a(32 * b + t), i) if 32 * b + t < pa_n() and pa_b(32 * b + t) == a else 0 for t in range(32)) for b in range(pa_n() // 32 + 1))

# The sites, followed by the low orbitals.
pe_m = si_m() + pe_n()

def pe_x(k: Nat, a: Nat, p: Nat) -> Real:
    return si_E(a, p) if a < si_m() else pe_C(k, a - si_m(), p)

@table(tl_n(), pe_m, z_M())
def pe_xS(k: Nat, a: Nat, q: Nat) -> Real:
    return sum(si_c(a, i) * z_S(q, si_p(a, i)) for i in range(si_n(a))) if a < si_m() else sum(pe_C(k, a - si_m(), p) * z_S(q, p) for p in range(z_M()))

@table(tl_n(), z_M(), pe_m)
def pe_xY(k: Nat, q: Nat, a: Nat) -> Real:
    return sum(si_c(a, i) * z_Y(q, si_p(a, i)) for i in range(si_n(a))) if a < si_m() else sum(pe_C(k, a - si_m(), p) * z_Y(q, p) for p in range(z_M()))

@table(tl_n(), pe_m, pe_m)
def pe_SS(k: Nat, b: Nat, a: Nat) -> Real:
    return sum(si_c(a, i) * pe_xS(k, b, si_p(a, i)) for i in range(si_n(a))) if a < si_m() else sum(pe_C(k, a - si_m(), p) * pe_xS(k, b, p) for p in range(z_M()))

# Coefficients in that family.
@table(tl_n(), 2, pe_top, pe_n(), pe_m)
def pe_V(k: Nat, s: Nat, g: Nat, i: Nat, q: Nat) -> Real:
    return pe_A1(k, s, g, i, q) + pe_A2(k, s, g, i, q) if q < si_m() else -sum(pe_A1(k, s, g, i, a) * pe_F(k, a, q - si_m()) for a in range(si_m()))

@table(tl_n(), pe_m, 2, pe_top, pe_n())
def pe_SU(k: Nat, q: Nat, s: Nat, g: Nat, i: Nat) -> Real:
    return pe_V(k, s, g, i, q)

def pe_SC(k: Nat, q: Nat, i: Nat) -> Real:
    return real(1) if q == si_m() + i else 0

@table(tl_n(), pe_m, si_m())
def pe_Sp(k: Nat, q: Nat, a: Nat) -> Real:
    return (real(1) if q == a else 0) if q < si_m() else -pe_D(k, a, q - si_m())

@table(tl_n(), si_m(), pe_m)
def pe_Sf(k: Nat, a: Nat, q: Nat) -> Real:
    return (real(1) if q == a else 0) if q < si_m() else -pe_F(k, a, q - si_m())

@table(tl_n(), si_m())
def pe_ff(k: Nat, a: Nat) -> Real:
    return sum(pe_Sf(k, a, q) * sum(pe_Sf(k, a, p) * pe_SS(k, q, p) for p in range(pe_m)) for q in range(pe_m))

def pe_CC(k: Nat, i: Nat, j: Nat) -> Real:
    return pe_SS(k, si_m() + j, si_m() + i)

@table(tl_n(), 2, pe_top, pe_n(), pe_m)
def pe_SV(k: Nat, s: Nat, g: Nat, i: Nat, q: Nat) -> Real:
    return sum(pe_V(k, s, g, i, p) * pe_SS(k, q, p) for p in range(pe_m))

@table(tl_n(), 2, pe_top, pe_n(), pe_n())
def pe_UU(k: Nat, s: Nat, g: Nat, i: Nat, j: Nat) -> Real:
    return sum(pe_V(k, s, g, j, q) * pe_SV(k, s, g, i, q) for q in range(pe_m))

def pe_UC(k: Nat, s: Nat, g: Nat, i: Nat, j: Nat) -> Real:
    return pe_SV(k, s, g, i, si_m() + j)

@table(tl_n(), pe_m, 2, pe_top, pe_n())
def pe_NU(k: Nat, q: Nat, s: Nat, g: Nat, i: Nat) -> Real:
    return sum(pe_CC(k, i, j) * pe_SU(k, q, s, g, j) for j in range(pe_n())) + sum(2 * sgn(s) * pe_UC(k, s, g, j, i) * pe_SC(k, q, j) for j in range(pe_n()))

@table(tl_n(), pe_m, 2, pe_n())
def pe_NC(k: Nat, q: Nat, s: Nat, i: Nat) -> Real:
    return sum(sum(pe_UU(k, s, g, i, j) for g in range(pe_r(s))) * pe_SC(k, q, j) for j in range(pe_n()))

@table(tl_n(), pe_m, 2, pa_n())
def pe_Sg(k: Nat, q: Nat, s: Nat, j: Nat) -> Real:
    return sum(pe_L(k, s, j, t) * pe_Sp(k, q, pa_b(pe_s(j) + t)) for t in range(pe_d(j)))

@table(tl_n(), 2, si_m(), pa_n())
def pe_Lb(k: Nat, s: Nat, b: Nat, j: Nat) -> Real:
    return (5 - sgn(s)) / 4 * pe_ff(k, pa_a(j)) * sum(pe_L(k, s, j, t) if pa_b(pe_s(j) + t) == b else 0 for t in range(pe_d(j)))

@table(tl_n(), pe_m, 2, si_m())
def pe_Np(k: Nat, q: Nat, s: Nat, b: Nat) -> Real:
    return sum(pe_Lb(k, s, b, j) * pe_Sg(k, q, s, j) for j in range(pa_n()))

@table(tl_n(), pe_m, pe_m)
def pe_H(k: Nat, p: Nat, q: Nat) -> Real:
    return sum((2 - sgn(s)) * (sum(pe_SC(k, p, i) * pe_NC(k, q, s, i) for i in range(pe_n()))
        + sum(sum(pe_SU(k, p, s, g, i) * pe_NU(k, q, s, g, i) for i in range(pe_n())) for g in range(pe_r(s))))
        - sum(pe_Sp(k, p, b) * pe_Np(k, q, s, b) for b in range(si_m())) for s in range(2))

@table(tl_n(), z_M(), pe_m)
def pe_HY(k: Nat, q: Nat, a: Nat) -> Real:
    return sum(pe_H(k, a, b) * pe_xY(k, q, b) for b in range(pe_m))

def pe_H2(k: Nat, p: Nat, q: Nat) -> Real:
    return sum(pe_xY(k, p, a) * pe_HY(k, q, a) for a in range(pe_m))

def pe_E(k: Nat) -> Real:
    return sum(sum((2 - sgn(s)) * (2 * sum(sum(pe_UU(k, s, g, i, j) * pe_CC(k, i, j) + sgn(s) * pe_UC(k, s, g, i, j) * pe_UC(k, s, g, j, i)
        for j in range(pe_n())) for i in range(pe_n()))) for g in range(pe_r(s))) for s in range(2))

def fi_n(k: Nat) -> Nat: ...
def fi_F(k: Nat, i: Nat, p: Nat) -> Real: ...

@table(tl_n(), z_M(), sum(fi_n(k) for k in range(tl_n())))
def fi_SF(k: Nat, q: Nat, i: Nat) -> Real:
    return sum(fi_F(k, i, p) * z_Y(q, p) for p in range(z_M())) if i < fi_n(k) else 0

def fi_N(k: Nat, i: Nat) -> Real:
    return sum(sum(z_S(q, p) * fi_F(k, i, p) for p in range(z_M())) * fi_F(k, i, q) for q in range(z_M()))

@table(tl_n(), z_M(), z_M())
def fi_H(k: Nat, p: Nat, q: Nat) -> Real:
    return on_H(k, p, q) + pe_H2(k, p, q) + sum(fi_SF(k, p, i) * fi_SF(k, q, i) for i in range(fi_n(k)))

assert all(tl_L(k) <= show(h_E(k) - pe_E(k) + 34 * on_mu(k) - 2 * sum(fi_N(k, i) for i in range(fi_n(k)))) for k in range(tl_n()))
assert all(psd(z_M(), lambda p, q: fi_H(k, p, q)) for k in range(tl_n()))

def hf_n() -> Nat: ...
def hf_a(p: Nat) -> Real: ...
def hf_X(p: Nat, k: Nat) -> Real: ...
def hf_C(i: Nat, p: Nat) -> Real: ...

def hf_d(p: Nat, q: Nat) -> Real:
    return (hf_X(p, 0) - hf_X(q, 0)) ** 2 + (hf_X(p, 1) - hf_X(q, 1)) ** 2 + (hf_X(p, 2) - hf_X(q, 2)) ** 2

@table(hf_n(), hf_n())
def hf_S(p: Nat, q: Nat) -> Real:
    return gs(hf_a(p), hf_a(q), hf_d(p, q))

@table(17, 17)
def hf_W(i: Nat, j: Nat) -> Real:
    return sum(hf_C(j, p) * sum(hf_S(p, q) * hf_C(i, q) for q in range(hf_n())) for p in range(hf_n())) - sum(hf_W(k, j) * hf_W(k, i) / hf_W(k, k) for k in range(i))

@table(17, hf_n())
def hf_U(i: Nat, p: Nat) -> Real:
    return (hf_C(i, p) - sum(hf_W(k, i) / sqrt(hf_W(k, k)) * hf_U(k, p) for k in range(i))) / sqrt(hf_W(i, i))

@table(hf_n(), hf_n())
def hf_D(p: Nat, q: Nat) -> Real:
    return sum(hf_U(i, p) * hf_U(i, q) for i in range(17))

@table(hf_n(), hf_n())
def hf_K(p: Nat, q: Nat) -> Real:
    return exp(-(hf_a(p) * hf_a(q) / (hf_a(p) + hf_a(q))) * hf_d(p, q))

@table(hf_n(), hf_n(), 3)
def hf_P(p: Nat, q: Nat, k: Nat) -> Real:
    return (hf_a(p) * hf_X(p, k) + hf_a(q) * hf_X(q, k)) / (hf_a(p) + hf_a(q))

@table(hf_n(), hf_n())
def hf_v(p: Nat, q: Nat) -> Real:
    return 1 / (hf_a(p) + hf_a(q))

def hf_h(p: Nat, q: Nat) -> Real:
    return gt(hf_a(p), hf_a(q), hf_d(p, q)) - sum(nu_Z(A) * (hf_K(p, q) * (2 * pi / (hf_a(p) + hf_a(q)) *
        gb((hf_a(p) + hf_a(q)) * ((hf_P(p, q, 0) - nu_X(A, 0)) ** 2 + (hf_P(p, q, 1) - nu_X(A, 1)) ** 2 + (hf_P(p, q, 2) - nu_X(A, 2)) ** 2)))) for A in range(12))

# Boys's function on a grid. It decreases, so one of two neighbours bounds it from either side.
@table(65537)
def hf_x(i: Nat) -> Real:
    return exp(i / 4096) - 1.0000000001

@table(65537)
def hf_F(i: Nat) -> Real:
    return gb(hf_x(i))

def hf_find(x: Real, i: Nat, n: Nat) -> Nat:
    return i if n == 0 else hf_find(x, i if x < hf_x(i + n) else i + n, n // 2)

def hf_up(w: Real, x: Real) -> Real:
    i = hf_find(x, 0, 32768)
    return max(w * hf_F(i), w * hf_F(i + 1)) if hf_x(i) < x and x < hf_x(i + 1) and abs(w) < 0.000012345 else w * gb(x)

def hf_term(p: Nat, q: Nat, r: Nat, s: Nat) -> Real:
    v = hf_v(p, q) + hf_v(r, s)
    w = (4 * hf_D(p, q) * hf_D(r, s) - hf_D(p, s) * hf_D(q, r) - hf_D(p, r) * hf_D(q, s)) * (hf_S(p, q) * hf_S(r, s) / sqrt(v))
    return hf_up(w, ((hf_P(p, q, 0) - hf_P(r, s, 0)) ** 2 + (hf_P(p, q, 1) - hf_P(r, s, 1)) ** 2 + (hf_P(p, q, 2) - hf_P(r, s, 2)) ** 2) / v)

def hf_row(p: Nat, q: Nat, r: Nat) -> Real:
    return 2 * sum(hf_term(p, q, r, s) for s in range(r)) + hf_term(p, q, r, r)

@table(hf_n(), hf_n())
def hf_blk(p: Nat, r: Nat) -> Real:
    return 0 if p < r else 2 * sum(hf_row(p, q, r) for q in range(p)) + hf_row(p, p, r)

assert all(0 < hf_a(p) for p in range(hf_n())) and all(0 < hf_W(i, i) for i in range(17))
assert show(nu_E + sum(sum((hf_D(p, q) + hf_D(p, q)) * hf_h(p, q) for q in range(hf_n())) for p in range(hf_n()))
    + sum(2 * sum(hf_blk(p, r) for r in range(p)) + hf_blk(p, p) for p in range(hf_n())) / sqrt(pi)) <= hf_E()

assert ln_U() < 0.0258831
```

The certificate's arrays, by value or by size: z_M = 700; z_J = 4043; z_n = 4241; z_a: 4241; z_X: 4241 × 3; z_w: 4043; z_v: 198; z_eps = 0.5631617647058823; z_kap = 0.012; z_tau = 0.99988; u_n = 16; u_a: 16; u_c: 16; u_id: 12 × 16; u_s: 12 × 16; bk_lo: 17880 × 3; bk_h: 17880 × 3; bk_t: 17880; bk_m: 17880 × 3; bk_ax: 17880; bk_ch: 17880; bk_tol: 17880; bk_n = 17880; bk_R = 32.0; u_m = [70, 180, 210, 174, 175, 84, 92, 112, 102, 77, 104, 90]; u_top = 210; u_ix: 12 × 210; u_C: 12 × 210 × 210; u_j = 12; v_n = 28; v_b: 28; v_d: 28; fx_R: 700 × 700; fx_L: 700 × 700; fx_X: 700 × 700; fx_sc: 4043; f_n = 16; f_c: 16; f_a: 16 × 3; f_X: 16 × 3; f_max = 4.631009928230209; k_n = 8; k_a: 8; k_c: 8; k_u: 8; h_n = 80; h_Y: 80 × 3; tm_n = 1638; tm_off = [0, 16, 32, 800, 998]; tm_s: 1638; pr_n = 59275; pr_p: 59275; pr_q: 59275; pr_d: 59275; pr_ix: 700 × 3; pr_off = [7503, 32479, 0]; gr_n = [80, 89, 84]; gr_k: 3 × 200; s_n = 9; s_a = [0.68, 1.734, 4.5084, 12.172680000000001, 35.300772, 109.4323932, 383.0133762, 1532.0535048, 7660.267524000001]; s_c: 9; r_n = 5; r_b = [-0.68, 0.0, 1.02, 15.7, 170.0]; r_d = [2.3858117463185136, -1.7068517984885088, -0.44331193844687145, -0.15889719278759726, -0.05456929972378691]; k_B = 0.0010799149158531754; si_m = 295; si_n: 295; si_p: 295 × 6; si_c: 295 × 6; pa_n = 1300; pa_a: 1300; pa_b: 1300; pe_r = [36, 28]; pe_d: 1300; pe_o: 1300; pe_s: 1300; ht_lo: 59275; ht_n: 59275; hz_n = 6511; hz_m: 6511; ….

The calls to `show` printed:

```text
[-116.1088810507929914919711 +/- 1.08e-13]
[-134.7476464392483201937267 +/- 9.33e-14]
[-175.3849743553205105944803 +/- 1.25e-13]
[-162.9275809293295298602056 +/- 2.32e-10]
```

## Proof

Comments that start with `-->` or `/->` are Lean's own output: what is new in the first goal and its hypotheses before the next tactic, apart from very long entries. In them, … is a subterm that hasn't changed since that goal or hypothesis was last shown.

```lean
-- Left out here: 1275 repetitive declarations (Config, unit, unitOf, …, pt).
section
noncomputable section
open QM Finset Numerics
namespace Cav

theorem pt_apply (f : ℕ → ℝ) (k : Fin 3) : pt f k = f k := by fin_cases k <;> rfl

theorem nuclei_eq : nuclei = nucleiOf 12 nu_Z nu_X := rfl

theorem nsq (A B : Space) : ‖A - B‖ ^ 2 = (A 0 - B 0) ^ 2 + (A 1 - B 1) ^ 2 + (A 2 - B 2) ^ 2 := by
  simp [EuclideanSpace.real_norm_sq_eq, Fin.sum_univ_three]

theorem nsq_pt (f g : ℕ → ℝ) : ‖pt f - pt g‖ ^ 2 = (f 0 - g 0) ^ 2 + (f 1 - g 1) ^ 2 + (f 2 - g 2) ^ 2 := nsq _ _

variable {a b c : ℝ} {A B C x : Space}

theorem G_pos : 0 < G a A x := Real.exp_pos _

theorem G_gto : G a A = gto a A 0 := by ext x; simp [G, gto]

theorem trial_G (h : 0 < a) : Trial (G a A) := by unfold G; fun_prop (disch := assumption)

theorem tempered_G (h : 0 ≤ a) : Tempered (G a A) := Tempered.gaussian (by fun_prop) h

@[fun_prop] theorem continuous_G : Continuous (G a A) := by unfold G; fun_prop

theorem G_mul (h : a + b ≠ 0) (x) : G a A x * G b B x =
    Real.exp (-(a * b / (a + b)) * ‖A - B‖ ^ 2) * G (a + b) (productCentre a A b B) x := by
  simp only [G, ← Real.exp_add, nsq, productCentre]
  congr 1; field_simp; ring

theorem int_G (h : 0 < a) : ∫ x, G a A x = √(Real.pi / a) ^ 3 := by
  simpa [hermiteGauss_zero, G, norm_sub_rev] using hermiteGauss_gaussian (l := 0) (P := A) (C := A) h le_rfl

theorem int_GG (h : 0 < a + b) : ∫ x, G a A x * G b B x = gs a b (‖A - B‖ ^ 2) := by
  simp only [G_mul h.ne', integral_const_mul, int_G h, gs]

theorem int_GGG (h0 : 0 < a + b) (h : 0 < a + b + c) : ∫ x, G c C x * (G a A x * G b B x) =
    g3 a b c (‖A - B‖ ^ 2) (‖A - C‖ ^ 2) (‖B - C‖ ^ 2) := by
  simp only [mul_comm (G c C _), G_mul h0.ne', mul_assoc, integral_const_mul, int_GG h, gs, g3]
  --> ⊢ Real.exp (-(a * b / (a + b)) * ‖A - B‖ ^ 2) * (Real.exp (-((a + b) * c / (a + b + c)) * ‖productCentre a A b B - C‖ ^ 2) * √(Real.pi / (a + b + c)) ^ 3) = Real.exp (-(a * (b * ‖A - B‖ ^ 2) + a * (c * ‖A - C‖ ^ 2) + b * (c * ‖B - C‖ ^ 2)) / (a + b + c)) * √(Real.pi / (a + b + c)) ^ 3
  rw [← mul_assoc, ← Real.exp_add]
  --> ⊢ Real.exp (-(a * b / (a + b)) * ‖A - B‖ ^ 2 + -((a + b) * c / (a + b + c)) * ‖productCentre a A b B - C‖ ^ 2) * √(Real.pi / (a + b + c)) ^ 3 = …
  congr 2; simp only [nsq, productCentre]; field_simp; ring

theorem integrable_GGG (h0 : 0 < a + b) (h : 0 < a + b + c) : Integrable fun x => G c C x * (G a A x * G b B x) :=
  .of_integral_ne_zero (by rw [int_GGG h0 h, g3]; /-> ⊢ Real.exp (-(a * b * ‖A - B‖ ^ 2 + a * c * ‖A - C‖ ^ 2 + b * c * ‖B - C‖ ^ 2) / (a + b + c)) * √(Real.pi / (a + b + c)) ^ 3 ≠ 0 -/ positivity)

theorem kin_GG (ha : 0 < a) (hb : 0 < b) : form₁ (fun _ => 0) (G a A) (G b B) = gt a b (‖A - B‖ ^ 2) := by
  have h := add_pos ha hb
  --> h : 0 < a + b
  have o (A B : ℝ) : qm_overlap a A 0 b B 0 = Real.exp (-(a * b / (a + b)) * (A - B) ^ 2) * √(Real.pi / (a + b)) := by
    simp [qm_overlap, qm_product, qm_expansion]
  have s (A B : ℝ) : qm_slopes a A 0 b B 0 =
      2 * (a * b / (a + b)) * (1 - 2 * (a * b / (a + b)) * (A - B) ^ 2) * qm_overlap a A 0 b B 0 := by
    simp [qm_slopes, qm_overlap, qm_product, qm_expansion]
    --> ⊢ 2 * a * (2 * b * (Real.exp (-(a * b / (a + b) * (A - B) ^ 2)) * (b * (B - A) / (a + b) * (a * (A - B) / (a + b)) + (a + b)⁻¹ * 2⁻¹) * √(Real.pi / (a + b)))) = … * (Real.exp (-(a * b / (a + b) * (A - B) ^ 2)) * √(Real.pi / (a + b)))
    field_simp; /-> ⊢ 2 * a * b * (A - B) * (B - A) + (a + b) = a + b - 2 * a * b * (A - B) ^ 2 -/ ring
  rw [form₁_eq (Weight.const 0) (trial_G ha) (trial_G hb)]
  --> ⊢ ∑ k, (∫ (x : Space), pd (unit k) (G a A) x * pd (unit k) (G b B) x) / 2 + ∫ (x : Space), 0 * (G a A x * G b B x) = gt a b (‖A - B‖ ^ 2)
  have e (m x y z : ℝ) : Real.exp (m * (x + y + z)) = Real.exp (m * x) * Real.exp (m * y) * Real.exp (m * z) := by
    simp only [mul_add, Real.exp_add]
  simp only [G_gto, gto_slopes h, Fin.sum_univ_three, Fin.prod_univ_three, Pi.zero_apply, s, o, gt, gs, nsq, e]
  simp; ring

theorem gb_eq (x : ℝ) : gb x = boys 0 x := by
  simp only [gb]; split_ifs with h
  --> h : x < 1234567e-17  ⊢ boys 0 x = boys 0 x
  · rfl
  --> h : ¬x < 1234567e-17  ⊢ √Real.pi / 2 * erf √x / √x = boys 0 x
  have h0 : 0 < x := by linarith
  have := (softCoulomb_eq_erf 1 (Real.sqrt_pos.2 h0).ne').symm.trans (softCoulomb_eq_boys _ _)
  --> this : erf (1 * √x) / √x = 2 * 1 / √Real.pi * boys 0 (1 ^ 2 * √x ^ 2)
  simp only [one_mul, one_pow, Real.sq_sqrt h0.le] at this
  --> this : erf √x / √x = 2 * 1 / √Real.pi * boys 0 x
  rw [mul_div_assoc, this]; /-> ⊢ √Real.pi / 2 * (2 * 1 / √Real.pi * boys 0 x) = boys 0 x -/ field_simp

theorem coul_GG (ha : 0 < a) (hb : 0 < b) : ∫ x, ∫ y, G a A x * G b B y / ‖x - y‖ = gj a b (‖A - B‖ ^ 2) := by
  have := hermiteGauss_repulsion (l := 0) (m := 0) (P := A) (Q := B) ha hb
  --> this : ∫ (x : Space) (y : Space), hermiteGauss a 0 (A - x) * hermiteGauss b 0 (B - y) / ‖x - y‖ = 2 * Real.pi ^ 2 * √(Real.pi / (a + b)) / (a * b) * ((-1) ^ (0 0 + 0 1 + 0 2) * hermiteCoulomb 0 (a * b / (a + b)) (0 + 0) (A - B))
  rw [show (0 + 0 : Fin 3 → ℕ) = ![0, 0, 0] by decide, hermiteCoulomb_zero] at this
  --> this : … = … * ((-1) ^ (0 0 + 0 1 + 0 2) * ((-2 * (a * b / (a + b))) ^ 0 * boys 0 (a * b / (a + b) * ((A - B).ofLp 0 ^ 2 + (A - B).ofLp 1 ^ 2 + (A - B).ofLp 2 ^ 2))))
  simp only [hermiteGauss_zero, norm_sub_rev A, norm_sub_rev B] at this
  --> this : ∫ (x : Space) (y : Space), Real.exp (-a * ‖x - A‖ ^ 2) * Real.exp (-b * ‖y - B‖ ^ 2) / ‖x - y‖ = …
  rw [gj, gb_eq, nsq]
  --> ⊢ … = 2 * Real.pi ^ 2 * √(Real.pi / (a + b)) / (a * b) * boys 0 (a * b / (a + b) * ((A.ofLp 0 - B.ofLp 0) ^ 2 + (A.ofLp 1 - B.ofLp 1) ^ 2 + (A.ofLp 2 - B.ofLp 2) ^ 2))
  exact this.trans (by simp)

theorem weak_inv (k : Fin 3) : WeakDeriv (unit k) (fun x : Space => 1 / ‖x‖) fun x => -(1 / ‖x‖ ^ 2 * (x k / ‖x‖)) := …  -- left out, as it's much like another proof

theorem fundamental0 {v : Space → ℝ} (hv : Test v) : ∫ y, 1 / ‖y‖ * lap v y = -(4 * Real.pi) * v 0 := …  -- left out, as it's proved elsewhere

theorem fundamental {v : Space → ℝ} (hv : Test v) (x : Space) : ∫ y, lap v y / ‖x - y‖ = -(4 * Real.pi) * v x := by
  have := fundamental0 (v := fun y => v (y - -x))
    ⟨hv.smooth.comp (by fun_prop), hv.compact.comp_homeomorph (Homeomorph.subRight (-x))⟩
  have e (f : Space → ℝ) (w) : pd w (fun y => f (y - -x)) = fun y => pd w f (y - -x) := funext fun _ => pd_translate _
  simp only [lap, e] at this
  rw [← integral_add_right_eq_self _ x]
  simpa [lap, div_eq_inv_mul] using this

def Kin (v : Space → ℝ) : ℝ := (∫ x, gradSq v x) / 2

theorem kin_dual {ρ v : Space → ℝ} (hρ : Rapid ρ) (hv : Trial v) :
    2 * (∫ x, ρ x * v x) - (∫ x, ∫ y, ρ x * ρ y / ‖x - y‖) / (2 * Real.pi) ≤ Kin v := by
  wlog ht : Test v generalizing v
  --> this : ∀ {v : Space → ℝ}, Trial v → Test v → (2 * ∫ (x : Space), ρ x * v x) - (∫ (x : Space) (y : Space), ρ x * ρ y / ‖x - y‖) / (2 * Real.pi) ≤ Kin v
  --> ht : ¬Test v
  · obtain ⟨F, hF⟩ := hv.exists_approximates
    --> F : ℕ → Space → ℝ;  hF : Approximates F v
    exact le_of_tendsto_of_tendsto' (((hF.value.integral_mul hρ.weight).const_mul 2).sub_const _)
      (hF.gradSq.integral.div_const 2) fun n => this (hF.test n).trial (hF.test n)
  --> ht : Test v
  have t (k) : Test (pd (unit k) v) := by fun_prop
  have hl : Rapid (lap v) := by unfold lap; /-> ⊢ Rapid fun x => ∑ k, pd (unit k) (pd (unit k) v) x -/ exact Rapid.sum _ fun k _ => Rapid.pd (t k).trial _
  have h := coulomb_tangent_le hρ (hl.const_mul (-1 / 2))
  --> h : (2 * ∫ (x : Space) (y : Space), ρ x * (-1 / 2 * lap v y) / ‖x - y‖) - ∫ (x : Space) (y : Space), -1 / 2 * lap v x * (-1 / 2 * lap v y) / ‖x - y‖ ≤ ∫ (x : Space) (y : Space), ρ x * ρ y / ‖x - y‖
  have e (f : Space → ℝ) : ∫ x, ∫ y, f x * (-1 / 2 * lap v y) / ‖x - y‖ = 2 * Real.pi * ∫ x, f x * v x := by
    simp only [mul_div_assoc, integral_const_mul, fundamental ht]
    --> ⊢ ∫ (x : Space), f x * (-1 / 2 * (-(4 * Real.pi) * v x)) = 2 * Real.pi * ∫ (x : Space), f x * v x
    rw [← integral_const_mul]; congr 1; ext x; /-> x : Space  ⊢ f x * (-1 / 2 * (-(4 * Real.pi) * v x)) = 2 * Real.pi * (f x * v x) -/ ring
  have p : ∫ x, lap v x * v x = -∫ x, gradSq v x := by
    simp only [lap, gradSq, sum_mul]
    --> ⊢ ∫ (x : Space), ∑ i, pd (unit i) (pd (unit i) v) x * v x = -∫ (x : Space), ∑ k, pd (unit k) v x ^ 2
    rw [integral_finsetSum _ fun k _ => ((Rapid.pd (t k).trial _).mul_slow hv.slow).integrable,
      integral_finsetSum _ fun k _ => by fun_prop, ← sum_neg_distrib]
    --> ⊢ ∑ i, ∫ (a : Space), pd (unit i) (pd (unit i) v) a * v a = ∑ x, -∫ (a : Space), pd (unit x) v a ^ 2
    exact sum_congr rfl fun k _ => by simp only [sq, by_parts (t k).trial.tempered hv, neg_neg]
  rw [e, e] at h
  --> h : 2 * (2 * Real.pi * ∫ (x : Space), ρ x * v x) - 2 * Real.pi * ∫ (x : Space), -1 / 2 * lap v x * v x ≤ …
  simp only [mul_assoc (-1 / 2 : ℝ), integral_const_mul, p] at h
  --> h : … - 2 * Real.pi * (-1 / 2 * -∫ (x : Space), gradSq v x) ≤ …
  rw [Kin, sub_le_comm, le_div_iff₀ (by positivity)]
  --> ⊢ ((2 * ∫ (x : Space), ρ x * v x) - (∫ (x : Space), gradSq v x) / 2) * (2 * Real.pi) ≤ ∫ (x : Space) (y : Space), ρ x * ρ y / ‖x - y‖
  linarith

end Cav
end
end

-- Module Zs
def Zs.Facts : Prop :=
  (((0 : ℕ) < (Numerics.«z_M»)) ∧ (((Numerics.«z_M») ≤ (Numerics.«z_J»)) ∧ (((Numerics.«z_J») ≤ (Numerics.«z_n»)) ∧ (∀ «i» : ℕ, «i» < (Numerics.«z_n») → ((0 : ℝ) < (Numerics.«z_a» «i»)))))) ∧
  True
section
/-! The list of Gaussians. The first `z_M` of them are the basis. -/
noncomputable section
open QM Finset Numerics
namespace Cav

def zg (i : ℕ) : Space → ℝ := G (z_a i) (pt (z_X i))

def comb (c : ℕ → ℝ) (x : Space) : ℝ := ∑ p ∈ range z_M, c p * zg p x

theorem z_d_eq (i j) : ‖pt (z_X i) - pt (z_X j)‖ ^ 2 = z_d i j := nsq_pt _ _

variable (Z : Zs.Facts) {i j : ℕ}
include Z

theorem zpos (h : i < z_n) : 0 < z_a i := Z.1.2.2.2 i h
theorem jpos (h : i < z_J) : 0 < z_a i := zpos Z (h.trans_le Z.1.2.2.1)
theorem bpos (h : i < z_M) : 0 < z_a i := jpos Z (h.trans_le Z.1.2.1)
theorem btrial (h : i < z_M) : Trial (zg i) := trial_G (bpos Z h)

theorem trial_comb (c) : Trial (comb c) :=
  Trial.sum _ fun _ hp => (btrial Z (mem_range.1 hp)).const_mul _

theorem zS_eq (hi : i < z_J) (hj : j < z_M) : ∫ x, zg i x * zg j x = z_S i j := by
  rw [z_S, ← z_d_eq]; /-> ⊢ ∫ (x : Space), zg i x * zg j x = gs (z_a i) (z_a j) (‖pt (z_X i) - pt (z_X j)‖ ^ 2) -/ exact int_GG (add_pos (jpos Z hi) (bpos Z hj))

theorem comb_int {V : Space → ℝ} (hV : Weight V) (c : ℕ → ℝ) :
    ∫ x, comb c x * V x = ∑ p ∈ range z_M, c p * ∫ x, zg p x * V x := by
  simp only [comb, sum_mul, mul_assoc]
  --> ⊢ ∫ (x : Space), ∑ x_1 ∈ range z_M, c x_1 * (zg x_1 x * V x) = …
  rw [integral_finsetSum _ fun p hp => (hV.rapid_mul (btrial Z (mem_range.1 hp)).rapid).integrable.const_mul _]
  --> ⊢ ∑ i ∈ range z_M, ∫ (a : Space), c i * (zg i a * V a) = ∑ p ∈ range z_M, c p * ∫ (x : Space), zg p x * V x
  simp only [integral_const_mul]

theorem zg_comb (hi : i < z_J) (c : ℕ → ℝ) : ∫ x, zg i x * comb c x = ∑ p ∈ range z_M, z_S i p * c p := by
  simp only [mul_comm (zg i _)]
  --> ⊢ ∫ (x : Space), comb c x * zg i x = ∑ p ∈ range z_M, z_S i p * c p
  rw [comb_int Z (V := zg i) (trial_G (jpos Z hi)).weight]
  --> ⊢ ∑ p ∈ range z_M, c p * ∫ (x : Space), zg p x * zg i x = ∑ p ∈ range z_M, z_S i p * c p
  exact sum_congr rfl fun p hp => by simp only [← zS_eq Z hi (mem_range.1 hp), mul_comm]

theorem comb_comb {V : Space → ℝ} (hV : Weight V) {A : ℕ → ℕ → ℝ}
    (hA : ∀ p < z_M, ∀ q < z_M, ∫ x, V x * (zg p x * zg q x) = A p q) (c d : ℕ → ℝ) :
    ∫ x, V x * (comb c x * comb d x) = ∑ p ∈ range z_M, ∑ q ∈ range z_M, c p * A p q * d q := by
  simp only [mul_left_comm (V _)]
  --> ⊢ ∫ (x : Space), comb c x * (V x * comb d x) = ∑ p ∈ range z_M, ∑ q ∈ range z_M, c p * A p q * d q
  rw [comb_int Z (hV.mul_slow (trial_comb Z d).slow)]
  --> ⊢ ∑ p ∈ range z_M, c p * ∫ (x : Space), zg p x * (V x * comb d x) = …
  refine sum_congr rfl fun p hp => ?_
  --> p : ℕ;  hp : p ∈ range z_M
  --> ⊢ c p * ∫ (x : Space), zg p x * (V x * comb d x) = ∑ q ∈ range z_M, c p * A p q * d q
  have e (x) : zg p x * (V x * comb d x) = comb d x * (V x * zg p x) := by ring
  simp only [e]
  --> ⊢ c p * ∫ (x : Space), comb d x * (V x * zg p x) = ∑ q ∈ range z_M, c p * A p q * d q
  rw [comb_int Z (hV.mul_slow (btrial Z (mem_range.1 hp)).slow), mul_sum]
  --> ⊢ ∑ i ∈ range z_M, c p * (d i * ∫ (x : Space), zg i x * (V x * zg p x)) = ∑ q ∈ range z_M, c p * A p q * d q
  refine sum_congr rfl fun q hq => ?_
  --> q : ℕ;  hq : q ∈ range z_M
  --> ⊢ c p * (d q * ∫ (x : Space), zg q x * (V x * zg p x)) = c p * A p q * d q
  have e (x) : zg q x * (V x * zg p x) = V x * (zg p x * zg q x) := by ring
  simp only [e, hA p (mem_range.1 hp) q (mem_range.1 hq)]; /-> ⊢ c p * (d q * A p q) = c p * A p q * d q -/ ring

omit Z in
theorem zS_symm : z_S i j = z_S j i := by
  simp only [z_S, gs, ← z_d_eq, add_comm (z_a i), mul_comm (z_a i), norm_sub_rev]

end Cav
end
end

-- Module Hat
section
/-! Interpolation by hat functions. -/
noncomputable section
open QM Finset
namespace Cav

def ramp (k : ℕ → ℝ) (n i : ℕ) (t : ℝ) : ℝ := if i = 0 then 1 else if i ≤ n then
  (max (t - k (i - 1)) 0 - max (t - k i) 0) / (k i - k (i - 1)) else 0

def hat (k : ℕ → ℝ) (n i : ℕ) (t : ℝ) : ℝ := ramp k n i t - ramp k n (i + 1) t

def av (k : ℕ → ℝ) (n : ℕ) (t : ℝ) (F : ℕ → ℝ) : ℝ := ∑ i ∈ range (n + 1), hat k n i t * F i

def Knots (k : ℕ → ℝ) (n : ℕ) : Prop := ∀ i < n, k i < k (i + 1)

variable {k : ℕ → ℝ} {n : ℕ} {t : ℝ} {F H : ℕ → ℝ}

@[fun_prop] theorem slow_hat (i) : Slow (hat k n i) := by unfold hat ramp; /-> ⊢ Slow fun t => (if i = 0 then 1 else if i ≤ n then (max (t - k (i - 1)) 0 - max (t - k i) 0) / (k i - k (i - 1)) else 0) - if i + 1 = 0 then 1 else if i + 1 ≤ n then (max (t - k (i + 1 - 1)) 0 - max (t - k (i + 1)) 0) / (k (i + 1) - k (i + 1 - 1)) else 0 -/ fun_prop

theorem Knots.mono (h : Knots k n) {i j : ℕ} (hij : i ≤ j) (hj : j ≤ n) : k i ≤ k j := by
  induction j, hij using Nat.le_induction with
  | base => rfl
  | succ j _ ih => exact (ih (by omega)).trans (h j hj).le

theorem Knots.ramp_one (h : Knots k n) {i j} (hij : i ≤ j) (hj : j ≤ n) (ht : k j ≤ t) : ramp k n i t = 1 := by
  rcases i with _ | i
  --> hij : 0 ≤ j  ⊢ ramp k n 0 t = 1
  · simp [ramp]
  --> hij : i + 1 ≤ j  ⊢ ramp k n (i + 1) t = 1
  have h1 := h i (by omega); have h2 := h.mono hij hj
  --> h1 : k i < k (i + 1);  h2 : k (i + 1) ≤ k j
  rw [ramp, if_neg (by simp), if_pos (by omega), Nat.add_sub_cancel, max_eq_left (by linarith),
    max_eq_left (by linarith), div_eq_one_iff_eq (by linarith)]; /-> ⊢ t - k i - (t - k (i + 1)) = k (i + 1) - k i -/ ring

theorem Knots.ramp_zero (h : Knots k n) {i j} (hij : j < i) (ht : j < n → t ≤ k j) : ramp k n i t = 0 := by
  rw [ramp, if_neg (by omega)]; split_ifs with hi
  --> hi : i ≤ n  ⊢ (max (t - k (i - 1)) 0 - max (t - k i) 0) / (k i - k (i - 1)) = 0
  · have h1 := h.mono hij.le hi; have h2 := h.mono (i := j) (j := i - 1) (by omega) (by omega)
    --> h1 : k j ≤ k i;  h2 : k j ≤ k (i - 1)
    have := ht (by omega)
    --> this : t ≤ k j
    rw [max_eq_right (by linarith), max_eq_right (by linarith)]; /-> ⊢ (0 - 0) / (k i - k (i - 1)) = 0 -/ simp
  --> hi : ¬i ≤ n  ⊢ 0 = 0
  · rfl

theorem Knots.locate (h : Knots k n) (t : ℝ) : ∃ j j' θ, j ≤ n ∧ j' ≤ n ∧ 0 ≤ θ ∧ θ ≤ 1 ∧
    (∀ F, av k n t F = (1 - θ) * F j + θ * F j') ∧
    (θ = 0 ∧ (j = 0 ∧ t < k 0 ∨ j = n ∧ k n < t ∨ t = k j) ∨ j' = j + 1 ∧ t = (1 - θ) * k j + θ * k j') := by
  have one (j) (hj : j ≤ n) (h1 : j = 0 ∨ k j ≤ t) (h2 : j < n → t ≤ k j) (F) : av k n t F = (1 - 0) * F j + 0 * F j := by
    have r (i) : ramp k n i t = if i ≤ j then 1 else 0 := by
      split_ifs with hi
      --> hi : i ≤ j  ⊢ ramp k n i t = 1
      · rcases h1 with h1 | h1
        --> h1 : j = 0
        · simp [ramp, show i = 0 by omega]
        --> h1 : k j ≤ t
        · exact h.ramp_one hi hj h1
      --> hi : ¬i ≤ j  ⊢ ramp k n i t = 0
      · exact h.ramp_zero (by omega) h2
    have this (i) : hat k n i t = if i = j then 1 else 0 := by rw [hat, r, r]; /-> ⊢ ((if i ≤ j then 1 else 0) - if i + 1 ≤ j then 1 else 0) = if i = j then 1 else 0 -/ split_ifs <;> first | omega | simp
    simp [av, this, hj]
  by_cases h0 : t < k 0
  --> h0 : t < k 0
  · exact ⟨0, 0, 0, by simp, by simp, le_rfl, by simp, one 0 (by simp) (by simp) fun _ => h0.le, by simp [h0]⟩
  --> h0 : ¬t < k 0
  by_cases h1 : k n ≤ t
  --> h1 : k n ≤ t
  · exact ⟨n, n, 0, le_rfl, le_rfl, le_rfl, by simp, one n le_rfl (.inr h1) (by simp), by grind⟩
  --> h1 : ¬k n ≤ t
  obtain ⟨j, hj, l, r⟩ := exists_mesh_cell (m := n) (x := t) k (by grind) ⟨by linarith, by linarith⟩
  --> j : ℕ;  hj : j < n;  l : k j ≤ t;  r : t ≤ k (j + 1)
  have p := sub_pos.2 (h j hj)
  --> p : 0 < k (j + 1) - k j
  refine ⟨j, j + 1, (t - k j) / (k (j + 1) - k j), hj.le, hj, div_nonneg (by linarith) p.le,
    (div_le_one p).2 (by linarith), fun F => ?_, .inr ⟨rfl, by field_simp; /-> ⊢ t * (k (j + 1) - k j) = k j * (k (j + 1) - k j - (t - k j)) + (t - k j) * k (j + 1) -/ ring⟩⟩
  --> F : ℕ → ℝ
  --> ⊢ av k n t F = (1 - (t - k j) / (k (j + 1) - k j)) * F j + (t - k j) / (k (j + 1) - k j) * F (j + 1)
  have r (i) : ramp k n i t = if i ≤ j then 1 else if i = j + 1 then (t - k j) / (k (j + 1) - k j) else 0 := by
    split_ifs with hi hi'
    --> hi : i ≤ j  ⊢ ramp k n i t = 1
    · exact h.ramp_one hi hj.le l
    --> hi : ¬i ≤ j;  hi' : i = j + 1  ⊢ ramp k n i t = (t - k j) / (k (j + 1) - k j)
    · simp [ramp, hi', hj, l, r]
    --> hi : ¬i ≤ j;  hi' : ¬i = j + 1  ⊢ ramp k n i t = 0
    · exact h.ramp_zero (j := j + 1) (by omega) fun _ => r
  generalize (t - k j) / (k (j + 1) - k j) = θ at r
  --> θ : ℝ;  r : ∀ (i : ℕ), ramp k n i t = if i ≤ j then 1 else if i = j + 1 then θ else 0
  --> ⊢ av k n t F = (1 - θ) * F j + θ * F (j + 1)
  have this (i) : hat k n i t = (if i = j then 1 - θ else 0) + if i = j + 1 then θ else 0 := by
    rw [hat, r, r]; /-> ⊢ ((if i ≤ j then 1 else if i = j + 1 then θ else 0) - if i + 1 ≤ j then 1 else if i + 1 = j + 1 then θ else 0) = … -/ split_ifs <;> first | omega | simp
  simp [av, this, add_mul, sum_add_distrib, hj, hj.le]

theorem Knots.av_le (h : Knots k n) (hF : ∀ i < n + 1, F i ≤ H i) : av k n t F ≤ av k n t H := by
  obtain ⟨j, j', θ, h1, h2, h3, h4, e, -⟩ := h.locate t
  --> j j' : ℕ;  θ : ℝ;  h1 : j ≤ n;  h2 : j' ≤ n;  h3 : 0 ≤ θ;  h4 : θ ≤ 1
  --> e : ∀ (F : ℕ → ℝ), av k n t F = (1 - θ) * F j + θ * F j'
  rw [e, e]; /-> ⊢ (1 - θ) * F j + θ * F j' ≤ (1 - θ) * H j + θ * H j' -/ nlinarith [hF j (by omega), hF j' (by omega)]

theorem Knots.av_const (h : Knots k n) (c : ℝ) : av k n t (fun _ => c) = c := by
  obtain ⟨j, j', θ, -, -, -, -, e, -⟩ := h.locate t
  --> j j' : ℕ;  θ : ℝ;  e : ∀ (F : ℕ → ℝ), av k n t F = (1 - θ) * F j + θ * F j'
  rw [e]; /-> ⊢ (1 - θ) * c + θ * c = c -/ ring

theorem chord_le {g g' g'' : ℝ → ℝ} (d1 : ∀ s, HasDerivAt g (g' s) s) (d2 : ∀ s, HasDerivAt g' (g'' s) s)
    {l r e θ : ℝ} (hlr : l < r) (h0 : 0 ≤ θ) (h1 : θ ≤ 1) (he : ∀ s ∈ Set.Icc l r, (r - l) ^ 2 / 8 * |g'' s| ≤ e) :
    g ((1 - θ) * l + θ * r) - ((1 - θ) * g l + θ * g r) ≤ e := by
  have p : 0 < (r - l) ^ 2 / 8 := by have := sub_pos.2 hlr; /-> this : 0 < r - l -/ positivity
  obtain ⟨M, rfl⟩ : ∃ M, e = (r - l) ^ 2 / 8 * M := ⟨e / _, (mul_div_cancel₀ _ p.ne').symm⟩
  --> ⊢ g ((1 - θ) * l + θ * r) - ((1 - θ) * g l + θ * g r) ≤ (r - l) ^ 2 / 8 * M
  have hM (s hs) := le_of_mul_le_mul_left (he s hs) p
  --> hM : ∀ s ∈ Set.Icc l r, |g'' s| ≤ M
  have M0 : 0 ≤ M := (abs_nonneg _).trans (hM l ⟨le_rfl, hlr.le⟩)
  have D (s) : HasDerivAt (fun s => g s + M / 2 * s ^ 2) (g' s + M * s) s :=
    ((d1 s).add ((hasDerivAt_pow 2 s).const_mul _)).congr_deriv (by norm_num; /-> s : ℝ  ⊢ M / 2 * (2 * s) = M * s -/ ring)
  have := (convexOn_of_hasDerivWithinAt2_nonneg (convex_Icc l r) (fun s _ => (D s).continuousAt.continuousWithinAt)
    (fun s _ => (D s).hasDerivWithinAt) (fun s _ => ((d2 s).add ((hasDerivAt_id' s).const_mul M)).hasDerivWithinAt)
    fun s hs => by linarith [(abs_le.1 (hM s (interior_subset hs))).1]).2
    (x := l) ⟨le_rfl, hlr.le⟩ (y := r) ⟨hlr.le, le_rfl⟩ (sub_nonneg.2 h1) h0 (by ring)
  --> this : (fun s => g s + M / 2 * s ^ 2) ((1 - θ) • l + θ • r) ≤ (1 - θ) • (fun s => g s + M / 2 * s ^ 2) l + θ • (fun s => g s + M / 2 * s ^ 2) r
  simp only [smul_eq_mul] at this
  --> this : g ((1 - θ) * l + θ * r) + M / 2 * ((1 - θ) * l + θ * r) ^ 2 ≤ (1 - θ) * (g l + M / 2 * l ^ 2) + θ * (g r + M / 2 * r ^ 2)
  nlinarith [mul_nonneg M0 (sq_nonneg ((r - l) * (2 * θ - 1)))]

theorem Knots.encl (h : Knots k n) {g g' g'' : ℝ → ℝ} (d1 : ∀ s, HasDerivAt g (g' s) s)
    (d2 : ∀ s, HasDerivAt g' (g'' s) s) {e : ℕ → ℝ}
    (he : ∀ i < n, ∀ s ∈ Set.Icc (k i) (k (i + 1)), (k (i + 1) - k i) ^ 2 / 8 * |g'' s| ≤ min (e i) (e (i + 1)))
    (e0 : ∀ i ≤ n, 0 ≤ e i) (hl : t < k 0 → |g t - g (k 0)| ≤ e 0) (hr : k n < t → |g t - g (k n)| ≤ e n) :
    |g t - av k n t fun i => g (k i)| ≤ av k n t e := by
  obtain ⟨j, j', θ, h1, h2, h3, h4, E, c⟩ := h.locate t
  --> j j' : ℕ;  θ : ℝ;  h1 : j ≤ n;  h2 : j' ≤ n;  h3 : 0 ≤ θ;  h4 : θ ≤ 1
  --> E : ∀ (F : ℕ → ℝ), av k n t F = (1 - θ) * F j + θ * F j'
  --> c : θ = 0 ∧ (j = 0 ∧ t < k 0 ∨ j = n ∧ k n < t ∨ t = k j) ∨ j' = j + 1 ∧ t = (1 - θ) * k j + θ * k j'
  rw [E, E]
  --> ⊢ |g t - ((1 - θ) * g (k j) + θ * g (k j'))| ≤ (1 - θ) * e j + θ * e j'
  rcases c with ⟨rfl, ⟨rfl, c⟩ | ⟨rfl, c⟩ | c⟩ | ⟨rfl, c⟩
  --> h3 : 0 ≤ 0;  h4 : 0 ≤ 1;  c : t < k 0;  h1 : 0 ≤ n
  --> E : ∀ (F : ℕ → ℝ), av k n t F = (1 - 0) * F 0 + 0 * F j'
  --> ⊢ |g t - ((1 - 0) * g (k 0) + 0 * g (k j'))| ≤ (1 - 0) * e 0 + 0 * e j'
  · simpa using hl c
  --> h3 : 0 ≤ 0;  h4 : 0 ≤ 1;  h : Knots k j
  --> he : ∀ i < j, ∀ s ∈ Set.Icc (k i) (k (i + 1)), (k (i + 1) - k i) ^ 2 / 8 * |g'' s| ≤ min (e i) (e (i + 1))
  --> e0 : ∀ i ≤ j, 0 ≤ e i;  hr : k j < t → |g t - g (k j)| ≤ e j;  h1 : j ≤ j;  h2 : j' ≤ j
  --> E : ∀ (F : ℕ → ℝ), av k j t F = (1 - 0) * F j + 0 * F j';  c : k j < t
  --> ⊢ |g t - ((1 - 0) * g (k j) + 0 * g (k j'))| ≤ (1 - 0) * e j + 0 * e j'
  · simpa using hr c
  --> h3 : 0 ≤ 0;  h4 : 0 ≤ 1;  E : ∀ (F : ℕ → ℝ), av k n t F = (1 - 0) * F j + 0 * F j';  c : t = k j
  --> ⊢ |g t - ((1 - 0) * g (k j) + 0 * g (k j'))| ≤ (1 - 0) * e j + 0 * e j'
  · simpa [c] using e0 j h1
  --> h2 : j + 1 ≤ n;  E : ∀ (F : ℕ → ℝ), av k n t F = (1 - θ) * F j + θ * F (j + 1)
  --> c : t = (1 - θ) * k j + θ * k (j + 1)
  --> ⊢ |g t - ((1 - θ) * g (k j) + θ * g (k (j + 1)))| ≤ (1 - θ) * e j + θ * e (j + 1)
  have a := chord_le d1 d2 (h j h2) h3 h4 (he j h2)
  --> a : g ((1 - θ) * k j + θ * k (j + 1)) - ((1 - θ) * g (k j) + θ * g (k (j + 1))) ≤ min (e j) (e (j + 1))
  have b := chord_le (fun s => (d1 s).fun_neg) (fun s => (d2 s).fun_neg) (h j h2) h3 h4 (by simpa only [abs_neg] using he j h2)
  --> b : -g ((1 - θ) * k j + θ * k (j + 1)) - ((1 - θ) * -g (k j) + θ * -g (k (j + 1))) ≤ min (e j) (e (j + 1))
  rw [← c] at a b
  --> a : g t - ((1 - θ) * g (k j) + θ * g (k (j + 1))) ≤ min (e j) (e (j + 1))
  --> b : -g t - ((1 - θ) * -g (k j) + θ * -g (k (j + 1))) ≤ min (e j) (e (j + 1))
  have : min (e j) (e (j + 1)) ≤ (1 - θ) * e j + θ * e (j + 1) := by
    nlinarith [min_le_left (e j) (e (j + 1)), min_le_right (e j) (e (j + 1))]
  exact abs_le.2 ⟨by linarith, by linarith⟩

def av3 (k : ℕ → ℕ → ℝ) (n : ℕ → ℕ) (x : Space) (F : ℕ → ℕ → ℕ → ℝ) : ℝ :=
  av (k 0) (n 0) (x 0) fun i => av (k 1) (n 1) (x 1) fun j => av (k 2) (n 2) (x 2) fun l => F i j l

section
variable {k : ℕ → ℕ → ℝ} {n : ℕ → ℕ} {x : Space} {F H : ℕ → ℕ → ℕ → ℝ}

theorem av3_le (h : ∀ d < 3, Knots (k d) (n d))
    (hF : ∀ i < n 0 + 1, ∀ j < n 1 + 1, ∀ l < n 2 + 1, F i j l ≤ H i j l) : av3 k n x F ≤ av3 k n x H :=
  (h 0 (by simp)).av_le fun i hi => (h 1 (by simp)).av_le fun j hj => (h 2 (by simp)).av_le (hF i hi j hj)

theorem av3_const (h : ∀ d < 3, Knots (k d) (n d)) (c : ℝ) : av3 k n x (fun _ _ _ => c) = c := by
  simp only [av3, (h 0 (by simp)).av_const, (h 1 (by simp)).av_const, (h 2 (by simp)).av_const]

theorem av3_add : av3 k n x (fun i j l => F i j l + H i j l) = av3 k n x F + av3 k n x H := by
  simp only [av3, av, mul_add, sum_add_distrib]

theorem av3_sub : av3 k n x (fun i j l => F i j l - H i j l) = av3 k n x F - av3 k n x H := by
  simp only [av3, av, mul_sub, sum_sub_distrib]

theorem av3_mul (c : ℝ) : av3 k n x (fun i j l => c * F i j l) = c * av3 k n x F := by
  simp only [av3, av, mul_left_comm _ c, ← mul_sum]

theorem av3_sum (s : Finset ℕ) (F : ℕ → ℕ → ℕ → ℕ → ℝ) :
    av3 k n x (fun i j l => ∑ a ∈ s, F a i j l) = ∑ a ∈ s, av3 k n x (F a) := by
  induction s using Finset.induction_on with
  --> ⊢ (av3 k n x fun i j l => ∑ a ∈ ∅, F a i j l) = ∑ a ∈ ∅, av3 k n x (F a)
  | empty => simp [av3, av]
  --> a : ℕ;  h : a ∉ s;  ih : (av3 k n x fun i j l => ∑ a ∈ s, F a i j l) = ∑ a ∈ s, av3 k n x (F a)
  --> ⊢ (av3 k n x fun i j l => ∑ a ∈ insert a s, F a i j l) = ∑ a ∈ insert a s, av3 k n x (F a)
  | insert a s h ih => simp only [sum_insert h, av3_add, ih]

theorem av3_prod (f g h : ℕ → ℝ) : av3 k n x (fun i j l => f i * g j * h l) =
    av (k 0) (n 0) (x 0) f * av (k 1) (n 1) (x 1) g * av (k 2) (n 2) (x 2) h := by
  have a (k n t) (c : ℝ) (f : ℕ → ℝ) : av k n t (fun i => c * f i) = c * av k n t f := by
    simp only [av, mul_left_comm _ c, ← mul_sum]
  have b (k n t) (c : ℝ) (f : ℕ → ℝ) : av k n t (fun i => f i * c) = av k n t f * c := by
    simp only [mul_comm _ c, a]
  simp only [av3, a, b]

@[fun_prop] theorem slow_av3 : Slow fun x => av3 k n x F := by unfold av3 av; /-> ⊢ Slow fun x => ∑ i ∈ range (n 0 + 1), hat (k 0) (n 0) i (x.ofLp 0) * (fun i => ∑ i_1 ∈ range (n 1 + 1), hat (k 1) (n 1) i_1 (x.ofLp 1) * (fun j => ∑ i_2 ∈ range (n 2 + 1), hat (k 2) (n 2) i_2 (x.ofLp 2) * (fun l => F i j l) i_2) i_1) i -/ fun_prop

theorem mul_encl {g v a e g' v' a' e' : ℝ} (h : |v| ≤ a ∧ |g - v| ≤ e - a) (h' : |v'| ≤ a' ∧ |g' - v'| ≤ e' - a') :
    |v * v'| ≤ a * a' ∧ |g * g' - v * v'| ≤ e * e' - a * a' := by
  have m {x y p q : ℝ} (h1 : |x| ≤ p) (h2 : |y| ≤ q) : |x * y| ≤ p * q := by
    rw [abs_mul]; /-> ⊢ |x| * |y| ≤ p * q -/ exact mul_le_mul h1 h2 (abs_nonneg _) ((abs_nonneg _).trans h1)
  refine ⟨m h.1 h'.1, ?_⟩
  --> ⊢ |g * g' - v * v'| ≤ e * e' - a * a'
  rw [show g * g' - v * v' = (g - v) * (g' - v') + (g - v) * v' + v * (g' - v') by ring]
  --> ⊢ |(g - v) * (g' - v') + (g - v) * v' + v * (g' - v')| ≤ e * e' - a * a'
  linarith [abs_add_three ((g - v) * (g' - v')) ((g - v) * v') (v * (g' - v')), m h.2 h'.2, m h.2 h'.1, m h.1 h'.2]

/-- A sum of products is enclosed by the interpolants of its factors. -/
theorem av3_encl (h : ∀ d < 3, Knots (k d) (n d)) (m : ℕ) (c : ℕ → ℝ) (g : ℕ → ℕ → ℝ) (v e : ℕ → ℕ → ℕ → ℝ)
    (hg : ∀ a < m, ∀ d : Fin 3, |g a d - av (k d) (n d) (x d) (v a d)| ≤ av (k d) (n d) (x d) (e a d)) :
    |∑ a ∈ range m, c a * (g a 0 * g a 1 * g a 2) -
      av3 k n x fun i j l => ∑ a ∈ range m, c a * v a 0 i * v a 1 j * v a 2 l| ≤
    av3 k n x fun i j l => ∑ a ∈ range m,
      (|c a| * (|v a 0 i| + e a 0 i) * (|v a 1 j| + e a 1 j) * (|v a 2 l| + e a 2 l) -
        |c a| * |v a 0 i| * |v a 1 j| * |v a 2 l|) := by
  have r (c x y z : ℝ) : c * x * y * z = c * (x * y * z) := by ring
  simp only [av3_sum, av3_sub, r, av3_mul, av3_prod]
  rw [← sum_sub_distrib]
  refine (abs_sum_le_sum_abs _ _).trans (sum_le_sum fun a ha => ?_)
  --> a : ℕ;  ha : a ∈ range m  ⊢ (long)
  rw [← mul_sub, ← mul_sub, abs_mul]
  have (d : Fin 3) : |av (k d) (n d) (x d) (v a d)| ≤ av (k d) (n d) (x d) (fun i => |v a d i|) ∧
      |g a d - av (k d) (n d) (x d) (v a d)| ≤
        av (k d) (n d) (x d) (fun i => |v a d i| + e a d i) - av (k d) (n d) (x d) (fun i => |v a d i|) := by
    refine ⟨abs_le.2 ⟨?_, (h d d.2).av_le fun i _ => le_abs_self _⟩, (hg a (mem_range.1 ha) d).trans_eq ?_⟩
    --> ⊢ (-av (k ↑d) (n ↑d) (x.ofLp d) fun i => |v a (↑d) i|) ≤ av (k ↑d) (n ↑d) (x.ofLp d) (v a ↑d)
    · exact le_trans (by simp [av]) ((h d d.2).av_le fun i _ => neg_abs_le (v a d i))
    --> ⊢ av (k ↑d) (n ↑d) (x.ofLp d) (e a ↑d) = …
    · simp [av, mul_add, sum_add_distrib]
  exact mul_le_mul_of_nonneg_left (mul_encl (mul_encl (this 0) (this 1)) (this 2)).2 (abs_nonneg _)

end
end Cav
end
end

-- Module Blk
def Blk.Facts : Prop :=
  (∀ «t» : ℕ, «t» < (2 : ℕ) → ((«t» < (Numerics.«bk_n»)) ∧ (((Numerics.«bk_t» «t») = «t») ∧ ((∀ «d» : ℕ, «d» < (3 : ℕ) → (((Numerics.«bk_lo» «t» «d») ≤ (-(Numerics.«bk_R»))) ∧ ((Numerics.«bk_R») ≤ ((Numerics.«bk_lo» «t» «d») + (Numerics.«bk_h» «t» «d»))))) ∧ ((∑ «i» ∈ … (the rest restates the numerics in Lean)
section
/-! Two sums of Gaussians are bounded everywhere, by a check on a tree of boxes. -/
noncomputable section
open QM Finset Numerics
namespace Cav

theorem dev_bounds {A m r : ℝ} (h : |A - m| ≤ r) : max (|m| - r) 0 ^ 2 ≤ A ^ 2 ∧ A ^ 2 ≤ (|m| + r) ^ 2 := by
  have h1 := abs_le.1 ((abs_abs_sub_abs_le_abs_sub A m).trans h)
  --> h1 : -r ≤ |A| - |m| ∧ |A| - |m| ≤ r
  rw [← sq_abs A]
  --> ⊢ max (|m| - r) 0 ^ 2 ≤ |A| ^ 2 ∧ |A| ^ 2 ≤ (|m| + r) ^ 2
  constructor <;> gcongr
  --> ⊢ max (|m| - r) 0 ≤ |A|
  exacts [max_le (by linarith) (abs_nonneg _), by linarith]

theorem bk_e_ge {a s m h : ℝ} (ha : 0 ≤ a) (hs : |s - m| ≤ h) :
    h ^ 2 / 8 * |(4 * a ^ 2 * s ^ 2 - 2 * a) * Real.exp (-a * s ^ 2)| ≤ bk_e a m h := by
  obtain ⟨h1, h2⟩ := dev_bounds hs
  --> h1 : max (|m| - h) 0 ^ 2 ≤ s ^ 2;  h2 : s ^ 2 ≤ (|m| + h) ^ 2
  have : |4 * a ^ 2 * s ^ 2 - 2 * a| ≤ max (4 * a ^ 2 * (|m| + h) ^ 2 - 2 * a) (2 * a - 4 * a ^ 2 * max (|m| - h) 0 ^ 2) :=
    abs_le'.2 ⟨le_max_of_le_left (by nlinarith [sq_nonneg a]), le_max_of_le_right (by nlinarith [sq_nonneg a])⟩
  rw [abs_mul, Real.abs_exp]
  --> ⊢ h ^ 2 / 8 * (|4 * a ^ 2 * s ^ 2 - 2 * a| * Real.exp (-a * s ^ 2)) ≤ bk_e a m h
  exact mul_le_mul_of_nonneg_left (mul_le_mul this (Real.exp_le_exp.2 (by nlinarith)) (Real.exp_pos _).le
    ((abs_nonneg _).trans this)) (by positivity)

theorem G_sep (a : ℝ) (f : ℕ → ℝ) (x : Space) : G a (pt f) x =
    Real.exp (-a * (x 0 - f 0) ^ 2) * Real.exp (-a * (x 1 - f 1) ^ 2) * Real.exp (-a * (x 2 - f 2) ^ 2) := by
  simp only [G, nsq, mul_add, Real.exp_add]; /-> ⊢ Real.exp (-a * (x.ofLp 0 - (pt f).ofLp 0) ^ 2) * Real.exp (-a * (x.ofLp 1 - (pt f).ofLp 1) ^ 2) * Real.exp (-a * (x.ofLp 2 - (pt f).ofLp 2) ^ 2) = … -/ rfl

def InBox (n : ℕ) (x : Space) : Prop := ∀ d : Fin 3, bk_lo n d ≤ x d ∧ x d ≤ bk_lo n d + bk_h n d

def co (x : Space) (d : ℕ) : ℝ := if d = 0 then x 0 else if d = 1 then x 1 else x 2

theorem co_eq (x : Space) (d : Fin 3) : co x d = x d := by fin_cases d <;> rfl

theorem leaf_le (Z : Zs.Facts) {n : ℕ} (hp : ∀ d < 3, 0 < bk_h n d ∧ 0 < bk_m n d) (h : bk_leaf n = 0) {x : Space}
    (hx : InBox n x) : ∑ i ∈ range z_n, ck_c (bk_t n) i * zg i x ≤ ck_b (bk_t n) := by
  unfold bk_leaf at h
  extract_lets sup near part rank m L B top v w neg row at h
  --> sup : ℕ → ℝ;  near part rank : ℕ → ℕ;  m : ℕ;  L : ℕ → ℕ;  B : ℝ;  top : ℕ;  v w : ℕ → ℕ → ℕ → ℝ
  --> neg : ℕ → ℕ;  row : ℕ → ℕ → ℕ
  --> h : ∑ i ∈ range (bk_m n 0 + 1), ∑ j ∈ range (bk_m n 1 + 1), row i j = 0
  have hL (a) : L a < z_n := by have := Z.1; /-> this : 0 < z_M ∧ z_M ≤ z_J ∧ z_J ≤ z_n ∧ ∀ i < z_n, 0 < z_a i -/ exact (min_le_right _ _).trans_lt (by omega)
  clear_value L m
  have st (d i) : bk_k n d (i + 1) - bk_k n d i = bk_h n d / bk_m n d := by simp only [bk_k]; push_cast; /-> ⊢ bk_lo n d + (↑i + 1) * (bk_h n d / ↑(bk_m n d)) - (bk_lo n d + ↑i * (bk_h n d / ↑(bk_m n d))) = bk_h n d / ↑(bk_m n d) -/ ring
  have K : ∀ d < 3, Knots (bk_k n d) (bk_m n d) := fun d hd i _ => by
    --> d : ℕ;  hd : d < 3;  i : ℕ;  x✝ : i < bk_m n d  ⊢ bk_k n d i < bk_k n d (i + 1)
    obtain ⟨_, _⟩ := hp d hd
    --> left✝ : 0 < bk_h n d;  right✝ : 0 < bk_m n d
    rw [← sub_pos, st]; /-> ⊢ 0 < bk_h n d / ↑(bk_m n d) -/ positivity
  have E := av3_encl (x := x) K m (fun a => ck_c (bk_t n) (L a)) (fun a d => Real.exp (-z_a (L a) * (co x d - z_X (L a) d) ^ 2))
    (fun a d i => v d i a) (fun a d i => bk_e (z_a (L a)) (bk_k n d i - z_X (L a) d) (bk_h n d / bk_m n d)) fun a _ d => by
      --> a : ℕ;  x✝ : a < m;  d : Fin 3
      --> ⊢ |Real.exp (-z_a (L a) * (co x ↑d - z_X (L a) ↑d) ^ 2) - av (bk_k n ↑d) (bk_m n ↑d) (x.ofLp d) fun i => v (↑d) i a| ≤ av (bk_k n ↑d) (bk_m n ↑d) (x.ofLp d) fun i => bk_e (z_a (L a)) (bk_k n (↑d) i - z_X (L a) ↑d) (bk_h n ↑d / ↑(bk_m n ↑d))
      have a0 := (zpos Z (hL a)).le
      --> a0 : 0 ≤ z_a (L a)
      obtain ⟨p1, p2⟩ := hp d d.2
      --> p1 : 0 < bk_h n ↑d;  p2 : 0 < bk_m n ↑d
      simp only [co_eq, v]
      --> ⊢ |Real.exp (-z_a (L a) * (x.ofLp d - z_X (L a) ↑d) ^ 2) - av (bk_k n ↑d) (bk_m n ↑d) (x.ofLp d) fun i => Real.exp (-z_a (L a) * (bk_k n (↑d) i - z_X (L a) ↑d) ^ 2)| ≤ …
      generalize z_a (L a) = b, z_X (L a) d = P at a0 ⊢
      --> b P : ℝ;  a0 : 0 ≤ b
      --> ⊢ |Real.exp (-b * (x.ofLp d - P) ^ 2) - av (bk_k n ↑d) (bk_m n ↑d) (x.ofLp d) fun i => Real.exp (-b * (bk_k n (↑d) i - P) ^ 2)| ≤ av (bk_k n ↑d) (bk_m n ↑d) (x.ofLp d) fun i => bk_e b (bk_k n (↑d) i - P) (bk_h n ↑d / ↑(bk_m n ↑d))
      have D (s) := ((((hasDerivAt_id' s).sub_const P).fun_pow 2).const_mul (-b)).exp
      --> D : ∀ (s : ℝ), HasDerivAt (fun x => Real.exp (-b * (x - P) ^ 2)) (Real.exp (-b * (s - P) ^ 2) * (-b * (↑2 * (s - P) ^ (2 - 1) * 1))) s
      refine (K d d.2).encl (g := fun t => Real.exp (-b * (t - P) ^ 2))
        (g' := fun t => -2 * b * (t - P) * Real.exp (-b * (t - P) ^ 2))
        (g'' := fun t => (4 * b ^ 2 * (t - P) ^ 2 - 2 * b) * Real.exp (-b * (t - P) ^ 2))
        (fun s => (D s).congr_deriv (by norm_num; /-> s : ℝ  ⊢ Real.exp (-(b * (s - P) ^ 2)) * (b * (2 * (s - P))) = 2 * b * (s - P) * Real.exp (-(b * (s - P) ^ 2)) -/ ring))
        (fun s => ((((hasDerivAt_id' s).sub_const P).const_mul _).fun_mul (D s)).congr_deriv (by norm_num; /-> s : ℝ  ⊢ -(2 * b * Real.exp (-(b * (s - P) ^ 2))) + 2 * b * (s - P) * (Real.exp (-(b * (s - P) ^ 2)) * (b * (2 * (s - P)))) = (4 * b ^ 2 * (s - P) ^ 2 - 2 * b) * Real.exp (-(b * (s - P) ^ 2)) -/ ring))
        (fun i _ s hs => ?_) (fun i _ => ?_) (fun h => ?_) fun h => ?_
      --> i : ℕ;  x✝ : i < bk_m n ↑d;  s : ℝ;  hs : s ∈ Set.Icc (bk_k n (↑d) i) (bk_k n (↑d) (i + 1))
      --> ⊢ (bk_k n (↑d) (i + 1) - bk_k n (↑d) i) ^ 2 / 8 * |(4 * b ^ 2 * (s - P) ^ 2 - 2 * b) * Real.exp (-b * (s - P) ^ 2)| ≤ min (bk_e b (bk_k n (↑d) i - P) (bk_h n ↑d / ↑(bk_m n ↑d))) (bk_e b (bk_k n (↑d) (i + 1) - P) (bk_h n ↑d / ↑(bk_m n ↑d)))
      · rw [st]
        --> ⊢ (bk_h n ↑d / ↑(bk_m n ↑d)) ^ 2 / 8 * … ≤ …
        have := st d i
        --> this : bk_k n (↑d) (i + 1) - bk_k n (↑d) i = bk_h n ↑d / ↑(bk_m n ↑d)
        exact le_min (bk_e_ge a0 (abs_le.2 ⟨by linarith [hs.1, hs.2], by linarith [hs.1, hs.2]⟩))
          (bk_e_ge a0 (abs_le.2 ⟨by linarith [hs.1, hs.2], by linarith [hs.1, hs.2]⟩))
      --> i : ℕ;  x✝ : i ≤ bk_m n ↑d  ⊢ 0 ≤ bk_e b (bk_k n (↑d) i - P) (bk_h n ↑d / ↑(bk_m n ↑d))
      · exact le_trans (by positivity) (bk_e_ge (s := bk_k n d i - P) a0 (by rw [sub_self, abs_zero]; /-> ⊢ 0 ≤ bk_h n ↑d / ↑(bk_m n ↑d) -/ positivity))
      --> h : x.ofLp d < bk_k n (↑d) 0
      --> ⊢ |Real.exp (-b * (x.ofLp d - P) ^ 2) - Real.exp (-b * (bk_k n (↑d) 0 - P) ^ 2)| ≤ bk_e b (bk_k n (↑d) 0 - P) (bk_h n ↑d / ↑(bk_m n ↑d))
      · simp [bk_k] at h; /-> h : x.ofLp d < bk_lo n ↑d -/ linarith [(hx d).1]
      --> h : bk_k n (↑d) (bk_m n ↑d) < x.ofLp d
      --> ⊢ |Real.exp (-b * (x.ofLp d - P) ^ 2) - Real.exp (-b * (bk_k n (↑d) (bk_m n ↑d) - P) ^ 2)| ≤ bk_e b (bk_k n (↑d) (bk_m n ↑d) - P) (bk_h n ↑d / ↑(bk_m n ↑d))
      · rw [bk_k, mul_div_cancel₀ _ (by positivity)] at h; /-> h : bk_lo n ↑d + bk_h n ↑d < x.ofLp d -/ linarith [(hx d).2]
  have near_le : ∑ a ∈ range m, ck_c (bk_t n) (L a) * zg (L a) x ≤ B := by
    simp only [zg, G_sep]
    --> ⊢ ∑ x_1 ∈ range m, ck_c (bk_t n) (L x_1) * (Real.exp (-z_a (L x_1) * (x.ofLp 0 - z_X (L x_1) 0) ^ 2) * Real.exp (-z_a (L x_1) * (x.ofLp 1 - z_X (L x_1) 1) ^ 2) * Real.exp (-z_a (L x_1) * (x.ofLp 2 - z_X (L x_1) 2) ^ 2)) ≤ B
    refine (sub_le_iff_le_add.1 (abs_le.1 E).2).trans ?_
    rw [← av3_add, ← av3_const (x := x) K B]
    refine av3_le K fun i hi j hj l hl => ?_
    --> i : ℕ;  hi : i < bk_m n 0 + 1;  j : ℕ;  hj : j < bk_m n 1 + 1;  l : ℕ;  hl : l < bk_m n 2 + 1
    --> ⊢ (long)
    have h1 := sum_eq_zero_iff.1 (sum_eq_zero_iff.1 (sum_eq_zero_iff.1 h i (mem_range.2 hi)) j (mem_range.2 hj)) l (mem_range.2 hl)
    --> h1 : (if (∑ a ∈ range m, if neg a = 0 then (fun a => |ck_c (bk_t n) (L a)| * w 0 i a * w 1 j a) a * w 2 l a else (fun a => |ck_c (bk_t n) (L a)| * w 0 i a * w 1 j a) a * w 2 l a + (fun a => 2 * ck_c (bk_t n) (L a) * v 0 i a * v 1 j a) a * v 2 l a) < B then 0 else 1) = 0
    --> ⊢ (long)
    have h2 := of_not_not fun hn => absurd ((if_neg hn).symm.trans h1) one_ne_zero
    --> h2 : (∑ a ∈ range m, if neg a = 0 then (fun a => |ck_c (bk_t n) (L a)| * w 0 i a * w 1 j a) a * w 2 l a else (fun a => |ck_c (bk_t n) (L a)| * w 0 i a * w 1 j a) a * w 2 l a + (fun a => 2 * ck_c (bk_t n) (L a) * v 0 i a * v 1 j a) a * v 2 l a) < B
    --> ⊢ (long)
    refine le_trans (le_of_eq ?_) h2.le
    rw [← sum_add_distrib]
    refine sum_congr rfl fun a _ => ?_
    --> a : ℕ;  x✝ : a ∈ range m  ⊢ (long)
    simp only [w, v, neg, Real.abs_exp]
    rcases lt_or_ge (ck_c (bk_t n) (L a)) 0 with c | c
    --> c : ck_c (bk_t n) (L a) < 0  ⊢ (long)
    · simp only [c, if_true, one_ne_zero, if_false, abs_of_neg c]; ring
    --> c : 0 ≤ ck_c (bk_t n) (L a)  ⊢ (long)
    · simp only [c.not_gt, if_true, if_false, abs_of_nonneg c]; ring
  have push : ∑ a ∈ range m, ck_c (bk_t n) (L a) * zg (L a) x =
      ∑ i ∈ range z_n, ((∑ a ∈ range m, if L a = i then 1 else 0 : ℕ) : ℝ) * (ck_c (bk_t n) i * zg i x) := by
    simp only [Nat.cast_sum, sum_mul]; rw [sum_comm]; /-> ⊢ … = ∑ y ∈ range m, ∑ x_1 ∈ range z_n, ↑(if L y = x_1 then 1 else 0) * (ck_c (bk_t n) x_1 * zg x_1 x) -/ simp [hL]
  rw [push, le_sub_iff_add_le, ← sum_add_distrib] at near_le
  --> near_le : ∑ x_1 ∈ range z_n, (↑(∑ a ∈ range m, if L a = x_1 then 1 else 0) * (ck_c (bk_t n) x_1 * zg x_1 x) + max (ck_c (bk_t n) x_1 * (1 - ↑(∑ a ∈ range m, if L a = x_1 then 1 else 0))) 0 * sup x_1) ≤ ck_b (bk_t n)
  refine le_trans (sum_le_sum fun i hi => ?_) near_le
  --> i : ℕ;  hi : i ∈ range z_n
  --> ⊢ ck_c (bk_t n) i * zg i x ≤ ↑(∑ a ∈ range m, if L a = i then 1 else 0) * (ck_c (bk_t n) i * zg i x) + max (ck_c (bk_t n) i * (1 - ↑(∑ a ∈ range m, if L a = i then 1 else 0))) 0 * sup i
  have g (d : Fin 3) : bk_gap n d i ≤ (x d - pt (z_X i) d) ^ 2 := by
    rw [bk_gap, pt_apply, ← sq_abs (x d - _)]; gcongr
    --> ⊢ max (max (bk_lo n ↑d - z_X i ↑d) (z_X i ↑d - bk_lo n ↑d - bk_h n ↑d)) 0 ≤ |x.ofLp d - z_X i ↑d|
    have := hx d
    --> this : bk_lo n ↑d ≤ x.ofLp d ∧ x.ofLp d ≤ bk_lo n ↑d + bk_h n ↑d
    exact max_le (max_le (by linarith [le_abs_self (x d - z_X i d)]) (by linarith [neg_abs_le (x d - z_X i d)])) (abs_nonneg _)
  have s : zg i x ≤ sup i := Real.exp_le_exp.2 (by
    --> ⊢ -z_a i * ‖x - pt (z_X i)‖ ^ 2 ≤ -min (z_a i * (bk_gap n 0 i + bk_gap n 1 i + bk_gap n 2 i)) 60
    rw [neg_mul, neg_le_neg_iff, nsq]
    --> ⊢ … ≤ z_a i * ((x.ofLp 0 - (pt (z_X i)).ofLp 0) ^ 2 + (x.ofLp 1 - (pt (z_X i)).ofLp 1) ^ 2 + (x.ofLp 2 - (pt (z_X i)).ofLp 2) ^ 2)
    exact min_le_of_left_le (mul_le_mul_of_nonneg_left (add_le_add (add_le_add (g 0) (g 1)) (g 2)) (zpos Z (mem_range.1 hi)).le))
  generalize ((∑ a ∈ range m, if L a = i then 1 else 0 : ℕ) : ℝ) = k
  --> k : ℝ
  --> ⊢ ck_c (bk_t n) i * zg i x ≤ k * (ck_c (bk_t n) i * zg i x) + max (ck_c (bk_t n) i * (1 - k)) 0 * sup i
  linarith [mul_le_mul (le_max_left (ck_c (bk_t n) i * (1 - k)) 0) s G_pos.le (le_max_right _ _)]

theorem ck_le (Z : Zs.Facts) (F : Blk.Facts) {t : ℕ} (ht : t < 2) (x : Space) :
    ∑ i ∈ range z_n, ck_c t i * zg i x ≤ ck_b t := by
  obtain ⟨root, split, leaf, -⟩ := F
  --> root : ∀ t < 2, t < bk_n ∧ bk_t t = t ∧ (∀ d < 3, bk_lo t d ≤ -bk_R ∧ bk_R ≤ bk_lo t d + bk_h t d) ∧ ∑ i ∈ range z_n, max (ck_c t i) 0 * ∑ d ∈ range 3, Real.exp (-z_a i * max (bk_R - |z_X i d|) 0 ^ 2) < ck_b t
  --> split : ∀ n < bk_n, bk_ch n = 0 ∨ n < bk_ch n ∧ bk_ch n + 1 < bk_n ∧ bk_ax n < 3 ∧ bk_t (bk_ch n) = bk_t n ∧ bk_t (bk_ch n + 1) = bk_t n ∧ ∀ d < 3, bk_lo (bk_ch n) d = bk_lo n d ∧ bk_h (bk_ch n + 1) d = bk_h (bk_ch n) d ∧ (bk_h (bk_ch n) d = if d = bk_ax n then bk_h n d / 2 else bk_h n d) ∧ bk_lo (bk_ch n + 1) d = if d = bk_ax n then bk_lo n d + bk_h n d / 2 else bk_lo n d
  --> leaf : ∀ n < bk_n, bk_ch n ≠ 0 ∨ (∀ d < 3, 0 < bk_h n d ∧ 0 < bk_m n d) ∧ bk_leaf n = 0
  have tree (k : ℕ) : ∀ n < bk_n, bk_n ≤ n + k → InBox n x → ∑ i ∈ range z_n, ck_c (bk_t n) i * zg i x ≤ ck_b (bk_t n) := by
    induction k with
    --> ⊢ ∀ n < bk_n, bk_n ≤ n + 0 → InBox n x → ∑ i ∈ range z_n, ck_c (bk_t n) i * zg i x ≤ ck_b (bk_t n)
    | zero => intro n h1 h2; /-> n : ℕ;  h1 : n < bk_n;  h2 : bk_n ≤ n + 0 -/ omega
    | succ k ih =>
      --> ih : ∀ n < bk_n, bk_n ≤ n + k → InBox n x → ∑ i ∈ range z_n, ck_c (bk_t n) i * zg i x ≤ ck_b (bk_t n)
      --> ⊢ ∀ n < bk_n, bk_n ≤ n + (k + 1) → InBox n x → ∑ i ∈ range z_n, ck_c (bk_t n) i * zg i x ≤ ck_b (bk_t n)
      intro n hn hk hx
      --> n : ℕ;  hn : n < bk_n;  hk : bk_n ≤ n + (k + 1);  hx : InBox n x
      rcases split n hn with h | ⟨h1, h2, h3, t1, t2, hd⟩
      --> h : bk_ch n = 0
      · obtain ⟨a, b⟩ := (leaf n hn).resolve_left (by simp [h])
        --> a : ∀ d < 3, 0 < bk_h n d ∧ 0 < bk_m n d;  b : bk_leaf n = 0
        exact leaf_le Z a b hx
      --> h1 : n < bk_ch n;  h2 : bk_ch n + 1 < bk_n;  h3 : bk_ax n < 3;  t1 : bk_t (bk_ch n) = bk_t n
      --> t2 : bk_t (bk_ch n + 1) = bk_t n
      --> hd : ∀ d < 3, bk_lo (bk_ch n) d = bk_lo n d ∧ bk_h (bk_ch n + 1) d = bk_h (bk_ch n) d ∧ (bk_h (bk_ch n) d = if d = bk_ax n then bk_h n d / 2 else bk_h n d) ∧ bk_lo (bk_ch n + 1) d = if d = bk_ax n then bk_lo n d + bk_h n d / 2 else bk_lo n d
      by_cases c : x ⟨_, h3⟩ ≤ bk_lo n (bk_ax n) + bk_h n (bk_ax n) / 2
      --> c : x.ofLp ⟨bk_ax n, h3⟩ ≤ bk_lo n (bk_ax n) + bk_h n (bk_ax n) / 2
      · refine t1 ▸ ih _ (by omega) (by omega) fun d => ?_
        --> d : Fin 3  ⊢ bk_lo (bk_ch n) ↑d ≤ x.ofLp d ∧ x.ofLp d ≤ bk_lo (bk_ch n) ↑d + bk_h (bk_ch n) ↑d
        obtain ⟨e1, e2, e3, e4⟩ := hd d d.2
        --> e1 : bk_lo (bk_ch n) ↑d = bk_lo n ↑d;  e2 : bk_h (bk_ch n + 1) ↑d = bk_h (bk_ch n) ↑d
        --> e3 : bk_h (bk_ch n) ↑d = if ↑d = bk_ax n then bk_h n ↑d / 2 else bk_h n ↑d
        --> e4 : bk_lo (bk_ch n + 1) ↑d = if ↑d = bk_ax n then bk_lo n ↑d + bk_h n ↑d / 2 else bk_lo n ↑d
        rw [e1, e3]; split_ifs with e
        --> e : ↑d = bk_ax n  ⊢ bk_lo n ↑d ≤ x.ofLp d ∧ x.ofLp d ≤ bk_lo n ↑d + bk_h n ↑d / 2
        · obtain rfl : d = ⟨_, h3⟩ := Fin.ext e
          --> e1 : bk_lo (bk_ch n) ↑⟨bk_ax n, h3⟩ = bk_lo n ↑⟨bk_ax n, h3⟩
          --> e2 : bk_h (bk_ch n + 1) ↑⟨bk_ax n, h3⟩ = bk_h (bk_ch n) ↑⟨bk_ax n, h3⟩
          --> e3 : bk_h (bk_ch n) ↑⟨bk_ax n, h3⟩ = if ↑⟨bk_ax n, h3⟩ = bk_ax n then bk_h n ↑⟨bk_ax n, h3⟩ / 2 else bk_h n ↑⟨bk_ax n, h3⟩
          --> e4 : bk_lo (bk_ch n + 1) ↑⟨bk_ax n, h3⟩ = if ↑⟨bk_ax n, h3⟩ = bk_ax n then bk_lo n ↑⟨bk_ax n, h3⟩ + bk_h n ↑⟨bk_ax n, h3⟩ / 2 else bk_lo n ↑⟨bk_ax n, h3⟩
          --> e : ↑⟨bk_ax n, h3⟩ = bk_ax n
          --> ⊢ bk_lo n ↑⟨bk_ax n, h3⟩ ≤ x.ofLp ⟨bk_ax n, h3⟩ ∧ x.ofLp ⟨bk_ax n, h3⟩ ≤ bk_lo n ↑⟨bk_ax n, h3⟩ + bk_h n ↑⟨bk_ax n, h3⟩ / 2
          exact ⟨(hx _).1, c⟩
        --> e : ¬↑d = bk_ax n  ⊢ bk_lo n ↑d ≤ x.ofLp d ∧ x.ofLp d ≤ bk_lo n ↑d + bk_h n ↑d
        · exact hx d
      --> c : ¬x.ofLp ⟨bk_ax n, h3⟩ ≤ bk_lo n (bk_ax n) + bk_h n (bk_ax n) / 2
      · refine t2 ▸ ih _ (by omega) (by omega) fun d => ?_
        --> d : Fin 3
        --> ⊢ bk_lo (bk_ch n + 1) ↑d ≤ x.ofLp d ∧ x.ofLp d ≤ bk_lo (bk_ch n + 1) ↑d + bk_h (bk_ch n + 1) ↑d
        obtain ⟨e1, e2, e3, e4⟩ := hd d d.2
        --> e1 : bk_lo (bk_ch n) ↑d = bk_lo n ↑d;  e2 : bk_h (bk_ch n + 1) ↑d = bk_h (bk_ch n) ↑d
        --> e3 : bk_h (bk_ch n) ↑d = if ↑d = bk_ax n then bk_h n ↑d / 2 else bk_h n ↑d
        --> e4 : bk_lo (bk_ch n + 1) ↑d = if ↑d = bk_ax n then bk_lo n ↑d + bk_h n ↑d / 2 else bk_lo n ↑d
        rw [e2, e3, e4]; split_ifs with e
        --> e : ↑d = bk_ax n
        --> ⊢ bk_lo n ↑d + bk_h n ↑d / 2 ≤ x.ofLp d ∧ x.ofLp d ≤ bk_lo n ↑d + bk_h n ↑d / 2 + bk_h n ↑d / 2
        · obtain rfl : d = ⟨_, h3⟩ := Fin.ext e
          --> e1 : bk_lo (bk_ch n) ↑⟨bk_ax n, h3⟩ = bk_lo n ↑⟨bk_ax n, h3⟩
          --> e2 : bk_h (bk_ch n + 1) ↑⟨bk_ax n, h3⟩ = bk_h (bk_ch n) ↑⟨bk_ax n, h3⟩
          --> e3 : bk_h (bk_ch n) ↑⟨bk_ax n, h3⟩ = if ↑⟨bk_ax n, h3⟩ = bk_ax n then bk_h n ↑⟨bk_ax n, h3⟩ / 2 else bk_h n ↑⟨bk_ax n, h3⟩
          --> e4 : bk_lo (bk_ch n + 1) ↑⟨bk_ax n, h3⟩ = if ↑⟨bk_ax n, h3⟩ = bk_ax n then bk_lo n ↑⟨bk_ax n, h3⟩ + bk_h n ↑⟨bk_ax n, h3⟩ / 2 else bk_lo n ↑⟨bk_ax n, h3⟩
          --> e : ↑⟨bk_ax n, h3⟩ = bk_ax n
          --> ⊢ bk_lo n ↑⟨bk_ax n, h3⟩ + bk_h n ↑⟨bk_ax n, h3⟩ / 2 ≤ x.ofLp ⟨bk_ax n, h3⟩ ∧ x.ofLp ⟨bk_ax n, h3⟩ ≤ bk_lo n ↑⟨bk_ax n, h3⟩ + bk_h n ↑⟨bk_ax n, h3⟩ / 2 + bk_h n ↑⟨bk_ax n, h3⟩ / 2
          exact ⟨(not_le.1 c).le, by linarith [(hx ⟨_, h3⟩).2]⟩
        --> e : ¬↑d = bk_ax n  ⊢ bk_lo n ↑d ≤ x.ofLp d ∧ x.ofLp d ≤ bk_lo n ↑d + bk_h n ↑d
        · exact hx d
  obtain ⟨r1, r2, r3, r4⟩ := root t ht
  --> r1 : t < bk_n;  r2 : bk_t t = t;  r3 : ∀ d < 3, bk_lo t d ≤ -bk_R ∧ bk_R ≤ bk_lo t d + bk_h t d
  --> r4 : ∑ i ∈ range z_n, max (ck_c t i) 0 * ∑ d ∈ range 3, Real.exp (-z_a i * max (bk_R - |z_X i d|) 0 ^ 2) < ck_b t
  by_cases hx : ∀ d, |x d| ≤ bk_R
  --> hx : ∀ (d : Fin 3), |x.ofLp d| ≤ bk_R
  · exact r2 ▸ tree bk_n t r1 (by omega) fun d => by
      --> d : Fin 3  ⊢ bk_lo t ↑d ≤ x.ofLp d ∧ x.ofLp d ≤ bk_lo t ↑d + bk_h t ↑d
      have := abs_le.1 (hx d); have := r3 d d.2
      --> this✝ : -bk_R ≤ x.ofLp d ∧ x.ofLp d ≤ bk_R;  this : bk_lo t ↑d ≤ -bk_R ∧ bk_R ≤ bk_lo t ↑d + bk_h t ↑d
      constructor <;> linarith
  --> hx : ¬∀ (d : Fin 3), |x.ofLp d| ≤ bk_R
  push Not at hx
  --> hx : ∃ d, bk_R < |x.ofLp d|
  obtain ⟨d, hd⟩ := hx
  --> d : Fin 3;  hd : bk_R < |x.ofLp d|
  refine le_trans (sum_le_sum fun i hi => mul_le_mul (le_max_left _ _) ?_ G_pos.le (le_max_right _ _)) r4.le
  --> i : ℕ;  hi : i ∈ range z_n
  --> ⊢ zg i x ≤ ∑ d ∈ range 3, Real.exp (-z_a i * max (bk_R - |z_X i d|) 0 ^ 2)
  refine le_trans (Real.exp_le_exp.2 ?_) (single_le_sum (f := fun d => Real.exp (-z_a i * max (bk_R - |z_X i d|) 0 ^ 2))
    (fun _ _ => (Real.exp_pos _).le) (mem_range.2 d.2))
  --> ⊢ -z_a i * ‖x - pt (z_X i)‖ ^ 2 ≤ -z_a i * max (bk_R - |z_X i ↑d|) 0 ^ 2
  refine mul_le_mul_of_nonpos_left ?_ (by linarith [zpos Z (mem_range.1 hi)])
  --> ⊢ max (bk_R - |z_X i ↑d|) 0 ^ 2 ≤ ‖x - pt (z_X i)‖ ^ 2
  gcongr
  --> ⊢ max (bk_R - |z_X i ↑d|) 0 ≤ ‖x - pt (z_X i)‖
  have := PiLp.norm_apply_le (x - pt (z_X i)) d
  --> this : ‖(x - pt (z_X i)).ofLp d‖ ≤ ‖x - pt (z_X i)‖
  simp only [PiLp.sub_apply, pt_apply, Real.norm_eq_abs] at this
  --> this : |x.ofLp d - z_X i ↑d| ≤ ‖x - pt (z_X i)‖
  exact max_le (by linarith [abs_sub_abs_le_abs_sub (x d) (z_X i d)]) (norm_nonneg _)

end Cav
end
end

-- Module Fix
def Fix.Facts : Prop :=
  (((Numerics.«z_eps») < (1 : ℝ)) ∧ (∀ «i» : ℕ, «i» < (Numerics.«z_J») → ((«i» < (Numerics.«z_M»)) ∨ ((0 : ℝ) < (Numerics.«z_w» «i»))))) ∧
  ((Numerics.psd (Numerics.«z_M») fun «p» «q» : ℕ => ((Numerics.«z_S» «p» «q») - (if («p» = «q») then ((0.000000000001 : ℝ) * … (the rest restates the numerics in Lean)
section
/-! The kinetic energy and the short-range nuclear attraction, for a function split into a part in the basis and the rest. -/
set_option maxHeartbeats 400000
noncomputable section
open QM Finset Numerics
namespace Cav

theorem psd_lower {n : ℕ} {K : ℕ → ℕ → ℝ} (hK : ∀ i j, K i j = K j i)
    (h : psd n fun i j => if j < i then 2 * K i j else if i = j then K i j else 0) : psd n K :=
  psd_congr (psd_mul (t := 1 / 2) (by norm_num) (psd_add h (psd_transpose h))) fun i _ j _ => by
    rw [hK j i]; split_ifs <;> first | omega | ring

theorem quad_gram (n : ℕ) (s : Finset ℕ) (B : ℕ → ℕ → ℝ) (x : ℕ → ℝ) :
    quad n (fun i j => ∑ r ∈ s, B i r * B j r) x = ∑ r ∈ s, (∑ i ∈ range n, B i r * x i) ^ 2 := by
  simp only [quad_sum, quad_outer, sq]

theorem sum_assoc (s t : Finset ℕ) (a : ℕ → ℝ) (B : ℕ → ℕ → ℝ) (c : ℕ → ℝ) :
    ∑ j ∈ t, (∑ i ∈ s, a i * B i j) * c j = ∑ i ∈ s, a i * ∑ j ∈ t, B i j * c j := by
  simp only [sum_mul, mul_sum, mul_assoc]; exact sum_comm

theorem poincare {a : ℝ} (ha : 0 < a) (A : Space) {f : Space → ℝ} (hf : Trial f) :
    a * ∫ x, G a A x * f x ^ 2 ≤
      (∫ x, G a A x * gradSq f x) / 2 + a / √(Real.pi / a) ^ 3 * (∫ x, G a A x * f x) ^ 2 := by
  have h := gaussian_poincare ha A 1 hf
  --> h : (2 * a * ↑1 * ∫ (x : Space), Real.exp (-a * ‖x - A‖ ^ 2) * f x ^ 2) - ∑ m ∈ shellsBelow 1, 2 * a * (↑1 - ↑(m 0) - ↑(m 1) - ↑(m 2)) * (∫ (x : Space), oscillatorState (fun x => a) A m x * Real.exp (-(a / 2) * ‖x - A‖ ^ 2) * f x) ^ 2 ≤ ∫ (x : Space), Real.exp (-a * ‖x - A‖ ^ 2) * gradSq f x
  have e (x : Space) : oscillatorState (fun _ => a) A ![0, 0, 0] x * Real.exp (-(a / 2) * ‖x - A‖ ^ 2) * f x =
      √√(a / Real.pi) ^ 3 * (G a A x * f x) := by
    have : G a A x = Real.exp (-(a / 2) * (x 0 - A 0) ^ 2) * Real.exp (-(a / 2) * (x 1 - A 1) ^ 2) *
        Real.exp (-(a / 2) * (x 2 - A 2) ^ 2) * Real.exp (-(a / 2) * ‖x - A‖ ^ 2) := by
      simp only [G, ← Real.exp_add, nsq]; congr 1; /-> ⊢ -a * ((x.ofLp 0 - A.ofLp 0) ^ 2 + (x.ofLp 1 - A.ofLp 1) ^ 2 + (x.ofLp 2 - A.ofLp 2) ^ 2) = -(a / 2) * (x.ofLp 0 - A.ofLp 0) ^ 2 + -(a / 2) * (x.ofLp 1 - A.ofLp 1) ^ 2 + -(a / 2) * (x.ofLp 2 - A.ofLp 2) ^ 2 + -(a / 2) * ((x.ofLp 0 - A.ofLp 0) ^ 2 + (x.ofLp 1 - A.ofLp 1) ^ 2 + (x.ofLp 2 - A.ofLp 2) ^ 2) -/ ring
    simp [oscillatorState, oscillatorMode, Fin.prod_univ_three, this]; ring
  --> e : ∀ (x : Space), oscillatorState (fun x => a) A ![0, 0, 0] x * Real.exp (-(a / 2) * ‖x - A‖ ^ 2) * f x = √√(a / Real.pi) ^ 3 * (G a A x * f x)
  simp only [sum_shellsBelow, Nat.sub_zero, sum_range_one, e, integral_const_mul] at h
  --> h : … - 2 * a * (↑1 - ↑(![0, 0, 0] 0) - ↑(![0, 0, 0] 1) - ↑(![0, 0, 0] 2)) * (√√(a / Real.pi) ^ 3 * ∫ (a_1 : Space), G a A a_1 * f a_1) ^ 2 ≤ …
  rw [mul_pow, ← pow_mul, mul_comm 3, pow_mul, Real.sq_sqrt (Real.sqrt_nonneg _), ← inv_div, Real.sqrt_inv, inv_pow] at h
  --> h : … - … * ((√(Real.pi / a) ^ 3)⁻¹ * (∫ (a_1 : Space), G a A a_1 * f a_1) ^ 2) ≤ …
  generalize √(Real.pi / a) ^ 3 = V at h ⊢
  --> V : ℝ;  h : … - … * (V⁻¹ * …) ≤ …  ⊢ … ≤ … + a / V * (∫ (x : Space), G a A x * f x) ^ 2
  simp only [G, neg_mul] at h ⊢
  --> h : (2 * a * ↑1 * ∫ (x : Space), Real.exp (-(a * ‖x - A‖ ^ 2)) * f x ^ 2) - … * (V⁻¹ * (∫ (a_1 : Space), Real.exp (-(a * ‖a_1 - A‖ ^ 2)) * f a_1) ^ 2) ≤ ∫ (x : Space), Real.exp (-(a * ‖x - A‖ ^ 2)) * gradSq f x
  --> ⊢ a * ∫ (x : Space), Real.exp (-(a * ‖x - A‖ ^ 2)) * f x ^ 2 ≤ (∫ (x : Space), Real.exp (-(a * ‖x - A‖ ^ 2)) * gradSq f x) / 2 + a / V * (∫ (x : Space), Real.exp (-(a * ‖x - A‖ ^ 2)) * f x) ^ 2
  simp at h
  --> h : 2 * a * … ≤ (∫ (x : Space), …) + 2 * a * (V⁻¹ * (∫ (a_1 : Space), Real.exp (-(a * ‖a_1 - A‖ ^ 2)) * f a_1) ^ 2)
  rw [div_eq_mul_inv a]; /-> ⊢ … ≤ … + a * V⁻¹ * … -/ linarith

theorem int_sum {V : ℕ → Space → ℝ} {f : Space → ℝ} (n : ℕ) (c : ℕ → ℝ) (hV : ∀ i < n, Weight (V i)) (hf : Rapid f) :
    ∫ x, (∑ i ∈ range n, c i * V i x) * f x = ∑ i ∈ range n, c i * ∫ x, V i x * f x :=
  Calculus.integral_sum_mul _ _ fun i hi => ((hV i (mem_range.1 hi)).mul_rapid hf).integrable

theorem kin_eq (f : Space → ℝ) (hf : Trial f) : Kin f = form₁ (fun _ => 0) f f := by
  simp [form₁_self (Weight.const 0) hf, Kin]

theorem kin_add {f g : Space → ℝ} (hf : Trial f) (hg : Trial g) (t : ℝ) :
    Kin (fun x => t * f x + g x) = t ^ 2 * Kin f + 2 * t * form₁ (fun _ => 0) f g + Kin g := by
  have h1 := hf.const_mul t
  --> h1 : Trial fun x => t * f x
  have h2 := h1.add hg
  --> h2 : Trial fun x => t * f x + g x
  have W := Weight.const (E := Space) 0
  --> W : Weight fun x => 0
  rw [kin_eq _ h2, kin_eq _ hf, kin_eq _ hg, form₁_add W h1 hg h2, form₁_const_mul, form₁_comm, form₁_add W h1 hg hf,
    form₁_comm (φ := g) (ψ := fun x => t * f x + g x), form₁_add W h1 hg hg, form₁_const_mul, form₁_const_mul, form₁_comm (φ := g) (ψ := f)]
  --> ⊢ t * (t * form₁ (fun x => 0) f f + form₁ (fun x => 0) f g) + (t * form₁ (fun x => 0) f g + form₁ (fun x => 0) g g) = t ^ 2 * form₁ (fun x => 0) f f + 2 * t * form₁ (fun x => 0) f g + form₁ (fun x => 0) g g
  ring

def Perp (c : ℕ → ℝ) (u : Space → ℝ) : Prop := Trial u ∧ ∀ p < z_M, ∫ x, zg p x * u x = ∑ q ∈ range z_M, z_D p q * c q

def cover (x : Space) : ℝ := ∑ i ∈ range z_n, z_a i * ck_c 0 i * zg i x

def Inj (A : ℕ → ℕ → ℝ) : Prop := ∀ c : ℕ → ℝ, (∀ p < z_M, ∑ q ∈ range z_M, A p q * c q = 0) → ∀ p < z_M, c p = 0

theorem Inj.solve {A : ℕ → ℕ → ℝ} (h : Inj A) (y : ℕ → ℝ) : (∃ c : ℕ → ℝ, ∀ p < z_M, ∑ q ∈ range z_M, A p q * c q = y p) ∧
    ∃ c : ℕ → ℝ, ∀ q < z_M, ∑ p ∈ range z_M, c p * A p q = y q := by
  let B : Matrix (Fin z_M) (Fin z_M) ℝ := Matrix.of fun p q => A p q
  let ex (c : Fin z_M → ℝ) (p : ℕ) : ℝ := if h : p < z_M then c ⟨p, h⟩ else 0
  have h1 (c) (p : Fin z_M) : ∑ q ∈ range z_M, A p q * ex c q = B.mulVec c p := by
    simp only [sum_range, ex, Fin.is_lt, dite_true, Fin.eta]; /-> ⊢ ∑ x, A ↑p ↑x * c x = B.mulVec c p -/ rfl
  have h2 (c) (q : Fin z_M) : ∑ p ∈ range z_M, ex c p * A p q = Matrix.vecMul c B q := by
    simp only [sum_range, ex, Fin.is_lt, dite_true, Fin.eta]; /-> ⊢ ∑ x, c x * A ↑x ↑q = Matrix.vecMul c B q -/ rfl
  have inj : Function.Injective B.mulVecLin := (injective_iff_map_eq_zero _).2 fun c hc => funext fun p => by
    --> c : Fin z_M → ℝ;  hc : B.mulVecLin c = 0;  p : Fin z_M  ⊢ c p = 0 p
    simpa [ex] using h (ex c) (fun p hp => (h1 c ⟨p, hp⟩).trans (congrFun hc _)) p p.2
  have u : IsUnit B := Matrix.mulVec_injective_iff_isUnit.1 inj
  obtain ⟨c, hc⟩ := Matrix.mulVec_surjective_iff_isUnit.2 u fun p => y p
  --> c : Fin z_M → ℝ;  hc : B.mulVec c = fun p => y ↑p
  obtain ⟨d, hd⟩ := Matrix.vecMul_surjective_iff_isUnit.2 u fun p => y p
  --> d : Fin z_M → ℝ;  hd : (fun v => Matrix.vecMul v B) d = fun p => y ↑p
  exact ⟨⟨ex c, fun p hp => (h1 c ⟨p, hp⟩).trans (congrFun hc _)⟩, ex d, fun p hp => (h2 d ⟨p, hp⟩).trans (congrFun hd _)⟩

theorem fx_CC_eq (i j) : fx_CC i j = ∑ r ∈ range z_M, fx_C i r * fx_C j r := by
  rw [fx_CC]; split_ifs with h
  --> h : i < z_M ∨ j < z_M  ⊢ ∑ r ∈ range z_M, fx_C i r * fx_C j r = ∑ r ∈ range z_M, fx_C i r * fx_C j r
  · rfl
  --> h : ¬(i < z_M ∨ j < z_M)
  --> ⊢ fx_sc i * fx_sc j * (↑(∑ r ∈ range z_M, fx_I i r * fx_I j r) - 33554432 * (↑(fx_Is i) + ↑(fx_Is j)) + ↑z_M * 1125899906842624) = …
  rw [not_or] at h
  --> h : ¬i < z_M ∧ ¬j < z_M
  rw [show (z_M : ℝ) = ∑ _r ∈ range z_M, 1 by simp]
  --> ⊢ fx_sc i * fx_sc j * (… + (∑ _r ∈ range z_M, 1) * 1125899906842624) = …
  simp only [fx_C, h.1, h.2, if_false, fx_Is, Nat.cast_sum, Nat.cast_mul, mul_sum, sum_mul, ← sum_add_distrib, ← sum_sub_distrib]
  --> ⊢ ∑ i_1 ∈ range z_M, fx_sc i * fx_sc j * (↑(fx_I i i_1) * ↑(fx_I j i_1) - 33554432 * (↑(fx_I i i_1) + ↑(fx_I j i_1)) + 1 * 1125899906842624) = ∑ x ∈ range z_M, fx_sc i * (↑(fx_I i x) - 33554432) * (fx_sc j * (↑(fx_I j x) - 33554432))
  exact sum_congr rfl fun _ _ => by ring

theorem fx_round (ζ : ℕ → ℝ) : 0.9999 * ∑ r ∈ range z_M, (∑ i ∈ range z_J, fx_C i r * ζ i) ^ 2 ≤
    ∑ r ∈ range z_M, (∑ i ∈ range z_J, fx_B i r * ζ i) ^ 2 + ∑ i ∈ range z_J, fx_E i * ζ i ^ 2 := by
  simp only [fx_E, mul_assoc, sum_mul, mul_sum (range z_M)]
  --> ⊢ ∑ i ∈ range z_M, 0.9999 * (∑ i_1 ∈ range z_J, fx_C i_1 i * ζ i_1) ^ 2 ≤ … + ∑ x ∈ range z_J, ∑ x_1 ∈ range z_M, 10001 * (↑z_J * ((fx_B x x_1 - fx_C x x_1) ^ 2 * ζ x ^ 2))
  rw [sum_comm, ← sum_add_distrib]
  --> ⊢ … ≤ ∑ x ∈ range z_M, ((∑ i ∈ range z_J, fx_B i x * ζ i) ^ 2 + ∑ x_1 ∈ range z_J, 10001 * (↑z_J * ((fx_B x_1 x - fx_C x_1 x) ^ 2 * ζ x_1 ^ 2)))
  refine sum_le_sum fun r _ => ?_
  --> r : ℕ;  x✝ : r ∈ range z_M
  --> ⊢ 0.9999 * (∑ i ∈ range z_J, fx_C i r * ζ i) ^ 2 ≤ (∑ i ∈ range z_J, fx_B i r * ζ i) ^ 2 + ∑ x ∈ range z_J, 10001 * (↑z_J * ((fx_B x r - fx_C x r) ^ 2 * ζ x ^ 2))
  have := sq_sum_le_card_mul_sum_sq (s := range z_J) (f := fun i => (fx_B i r - fx_C i r) * ζ i)
  --> this : (∑ i ∈ range z_J, (fx_B i r - fx_C i r) * ζ i) ^ 2 ≤ ↑(#(range z_J)) * ∑ i ∈ range z_J, ((fx_B i r - fx_C i r) * ζ i) ^ 2
  simp only [mul_pow, card_range] at this
  --> this : … ≤ ↑z_J * ∑ x ∈ range z_J, (fx_B x r - fx_C x r) ^ 2 * ζ x ^ 2
  simp only [sub_mul, sum_sub_distrib, ← mul_sum] at this ⊢
  --> this : (∑ x ∈ range z_J, fx_B x r * ζ x - ∑ x ∈ range z_J, fx_C x r * ζ x) ^ 2 ≤ …
  --> ⊢ … ≤ … + 10001 * (↑z_J * ∑ i ∈ range z_J, (fx_B i r - fx_C i r) ^ 2 * ζ i ^ 2)
  generalize ∑ i ∈ range z_J, fx_C i r * ζ i = x, ∑ i ∈ range z_J, fx_B i r * ζ i = y at this ⊢
  --> x y : ℝ;  this : (y - x) ^ 2 ≤ ↑z_J * ∑ x ∈ range z_J, (fx_B x r - fx_C x r) ^ 2 * ζ x ^ 2
  --> ⊢ 0.9999 * x ^ 2 ≤ y ^ 2 + 10001 * (↑z_J * ∑ i ∈ range z_J, (fx_B i r - fx_C i r) ^ 2 * ζ i ^ 2)
  nlinarith [sq_nonneg (10002 * y - 10001 * x), sq_nonneg x]

def UA (A : ℕ) (w : ℕ → ℝ) (x : Space) : ℝ := ∑ k ∈ range u_n, u_c k * w k * G (u_a k) (pt (nu_X A)) x

variable (Z : Zs.Facts) (F : Fix.Facts) {u : Space → ℝ} {c : ℕ → ℝ}
include Z

theorem Perp.comb (hu : Perp c u) (d) : ∫ x, comb d x * u x = ∑ p ∈ range z_M, d p * ∑ q ∈ range z_M, z_D p q * c q := by
  rw [comb_int Z hu.1.weight]; /-> ⊢ ∑ p ∈ range z_M, d p * ∫ (x : Space), zg p x * u x = ∑ p ∈ range z_M, d p * ∑ q ∈ range z_M, z_D p q * c q -/ exact sum_congr rfl fun p hp => by rw [hu.2 p (mem_range.1 hp)]

theorem zg_split {i} (hi : i < z_J) (hu : Trial u) (c) (t s : ℝ) : ∫ x, zg i x * (t * comb c x + s * u x) =
    t * (∑ p ∈ range z_M, z_S i p * c p) + s * ∫ x, zg i x * u x := by
  have h1 : Trial (zg i) := trial_G (jpos Z hi)
  have h2 := trial_comb Z c
  --> h2 : Trial (comb c)
  simp only [mul_add, mul_left_comm (zg i _)]
  --> ⊢ ∫ (x : Space), t * (zg i x * comb c x) + s * (zg i x * u x) = …
  rw [integral_add (by fun_prop) (by fun_prop), integral_const_mul, integral_const_mul, zg_comb Z hi]

theorem u_g_eq {p q} (hp : p < z_M) (hq : q < z_M) {b : ℝ} (h : 0 < z_a p + z_a q + b) (A) :
    ∫ x, G b (pt (nu_X A)) x * (zg p x * zg q x) = u_g A b p q := by
  simp only [u_g, u_d, ← z_d_eq, ← nsq_pt]; /-> ⊢ … = g3 (z_a p) (z_a q) b (‖pt (z_X p) - pt (z_X q)‖ ^ 2) (‖pt (z_X p) - pt (nu_X A)‖ ^ 2) (‖pt (z_X q) - pt (nu_X A)‖ ^ 2) -/ exact int_GGG (add_pos (bpos Z hp) (bpos Z hq)) h

include F

theorem inj {t} (ht : t < 2) : Inj fun p q => z_S p q + (if t = 0 then 1 else 1 - z_eps) * z_D p q := by
  have I {A : ℕ → ℕ → ℝ} (h : psd z_M fun p q => A p q - if p = q then 0.000000000001 * z_S p p else 0) : Inj A := fun c hc p hp => by
    --> A : ℕ → ℕ → ℝ;  h : psd z_M fun p q => A p q - if p = q then 1e-12 * z_S p p else 0;  c : ℕ → ℝ
    --> hc : ∀ p < z_M, ∑ q ∈ range z_M, A p q * c q = 0;  p : ℕ;  hp : p < z_M  ⊢ c p = 0
    have h := quad_le h c
    --> h : quad z_M (fun i j => if i = j then 1e-12 * z_S i i else 0) c ≤ quad z_M A c
    rw [quad_diagonal] at h
    --> h : ∑ i ∈ range z_M, 1e-12 * z_S i i * c i ^ 2 ≤ quad z_M A c
    simp only [quad, mul_assoc (c _), ← mul_sum] at h
    --> h : ∑ i ∈ range z_M, 1e-12 * z_S i i * c i ^ 2 ≤ ∑ x ∈ range z_M, c x * ∑ i ∈ range z_M, A x i * c i
    replace h := h.trans_eq (sum_eq_zero fun p hp => by rw [hc p (mem_range.1 hp), mul_zero])
    --> h : ∑ i ∈ range z_M, 1e-12 * z_S i i * c i ^ 2 ≤ 0
    have pos {p} (hp : p < z_M) : 0 < 0.000000000001 * z_S p p := by have := bpos Z hp; unfold z_S gs; /-> this : 0 < z_a p  ⊢ 0 < 1e-12 * (Real.exp (-(z_a p * z_a p / (z_a p + z_a p)) * z_d p p) * √(Real.pi / (z_a p + z_a p)) ^ 3) -/ positivity
    simpa using nonpos_of_mul_nonpos_right
      ((single_le_sum (fun i hi => mul_nonneg (pos (mem_range.1 hi)).le (sq_nonneg (c i))) (mem_range.2 hp)).trans h) (pos hp)
  have J := I (F.2.1.2 t ht)
  --> J : Inj fun p q => fx_G p q + (if t = 0 then 1 else 1 - z_eps) * fx_GX p q
  generalize (if t = 0 then 1 else 1 - z_eps) = s at J ⊢
  --> s : ℝ;  J : Inj fun p q => fx_G p q + s * fx_GX p q  ⊢ Inj fun p q => z_S p q + s * z_D p q
  have e (A : ℕ → ℕ → ℝ) (c : ℕ → ℝ) (p) : ∑ q ∈ range z_M, (A p q + s * ∑ r ∈ range z_M, A p r * fx_X q r) * c q =
      ∑ r ∈ range z_M, A p r * (c r + s * ∑ q ∈ range z_M, fx_X q r * c q) := by
    simp only [add_mul, mul_add, sum_add_distrib, mul_assoc, mul_left_comm _ s, ← mul_sum, sum_assoc]
  intro c hc
  --> c : ℕ → ℝ;  hc : ∀ p < z_M, ∑ q ∈ range z_M, (fun p q => z_S p q + s * z_D p q) p q * c q = 0
  --> ⊢ ∀ p < z_M, c p = 0
  have z := I F.2.1.1 _ fun p hp => (e z_S c p).symm.trans (hc p hp)
  --> z : ∀ p < z_M, c p + s * ∑ q ∈ range z_M, fx_X q p * c q = 0
  exact J c fun p _ => (e fx_G c p).trans (sum_eq_zero fun r hr => mul_eq_zero_of_right _ (z r (mem_range.1 hr)))

theorem split {f : Space → ℝ} (hf : Trial f) : ∃ c u, Perp c u ∧ f = fun x => comb c x + u x := by
  obtain ⟨c, hc⟩ := ((inj Z F two_pos).solve fun p => ∫ x, zg p x * f x).1
  --> c : ℕ → ℝ
  --> hc : ∀ p < z_M, ∑ q ∈ range z_M, (z_S p q + (if 0 = 0 then 1 else 1 - z_eps) * z_D p q) * c q = ∫ (x : Space), zg p x * f x
  refine ⟨c, fun x => -1 * comb c x + 1 * f x, ⟨((trial_comb Z c).const_mul _).add (hf.const_mul _), fun p hp => ?_⟩, by simp⟩
  --> p : ℕ;  hp : p < z_M
  --> ⊢ ∫ (x : Space), zg p x * (fun x => -1 * comb c x + 1 * f x) x = ∑ q ∈ range z_M, z_D p q * c q
  rw [zg_split Z (hp.trans_le Z.1.2.1) hf, ← hc p hp]; /-> ⊢ -1 * ∑ p_1 ∈ range z_M, z_S p p_1 * c p_1 + 1 * ∑ q ∈ range z_M, (z_S p q + (if 0 = 0 then 1 else 1 - z_eps) * z_D p q) * c q = ∑ q ∈ range z_M, z_D p q * c q -/ simp [add_mul, sum_add_distrib]

theorem kin_lower (B : Blk.Facts) (hu : Perp c u) :
    quad z_M fx_T c + ∫ x, cover x * u x ^ 2 ≤ Kin fun x => comb c x + u x := by
  have tu := hu.1
  --> tu : Trial u
  have tc := trial_comb Z c
  --> tc : Trial (comb c)
  have e1 := sub_pos.2 F.1.1
  --> e1 : 0 < 1 - z_eps
  have wz (i) (hi : i < z_n) : Weight (zg i) := (trial_G (zpos Z hi)).weight
  set z := fun i => ∫ x, zg i x * u x with hz
  have P : ∫ x, cover x * u x ^ 2 ≤ z_eps * Kin u + ∑ i ∈ range z_J, z i ^ 2 / fx_D i := by
    have w : Weight fun x => ∑ i ∈ range z_n, ck_c 0 i * zg i x := Weight.sum _ fun i hi => (wz i (mem_range.1 hi)).const_mul _
    have h1 : ∫ x, (∑ i ∈ range z_n, ck_c 0 i * zg i x) * gradSq u x ≤ ∫ x, z_eps * gradSq u x :=
      integral_mono (w.mul_rapid (.gradSq tu)).integrable (by fun_prop) fun x =>
        mul_le_mul_of_nonneg_right (ck_le Z B two_pos x) (by unfold gradSq; /-> x : Space  ⊢ 0 ≤ ∑ k, pd (unit k) u x ^ 2 -/ positivity)
    rw [int_sum _ _ wz (.gradSq tu), integral_const_mul] at h1
    --> h1 : ∑ i ∈ range z_n, ck_c 0 i * ∫ (x : Space), zg i x * gradSq u x ≤ z_eps * ∫ (a : Space), gradSq u a
    have h2 : ∑ i ∈ range z_J, z i ^ 2 / fx_D i = ∑ i ∈ range z_n, ck_c 0 i * (z_a i / √(Real.pi / z_a i) ^ 3 * z i ^ 2) := by
      refine sum_subset_zero_on_sdiff (range_mono Z.1.2.2.1) (fun i hi => ?_) fun i hi => ?_
      --> i : ℕ;  hi : i ∈ range z_n \ range z_J  ⊢ ck_c 0 i * (z_a i / √(Real.pi / z_a i) ^ 3 * z i ^ 2) = 0
      · have : ¬i < z_J := by grind
        simp [ck_c, this]
      --> i : ℕ;  hi : i ∈ range z_J
      --> ⊢ z i ^ 2 / fx_D i = ck_c 0 i * (z_a i / √(Real.pi / z_a i) ^ 3 * z i ^ 2)
      · simp only [fx_D, ck_c, mem_range.1 hi, and_true, if_true]
        --> ⊢ (z i ^ 2 / if z_M ≤ i then √(Real.pi / z_a i) ^ 3 / (z_a i * z_w i) else 0) = (if z_M ≤ i then z_w i else 0) * …
        split_ifs
        --> h✝ : z_M ≤ i
        --> ⊢ z i ^ 2 / (√(Real.pi / z_a i) ^ 3 / (z_a i * z_w i)) = z_w i * (z_a i / √(Real.pi / z_a i) ^ 3 * z i ^ 2)
        · rw [div_div_eq_mul_div]; /-> ⊢ z i ^ 2 * (z_a i * z_w i) / √(Real.pi / z_a i) ^ 3 = z_w i * (z_a i / √(Real.pi / z_a i) ^ 3 * z i ^ 2) -/ ring
        --> h✝ : ¬z_M ≤ i  ⊢ z i ^ 2 / 0 = 0 * (z_a i / √(Real.pi / z_a i) ^ 3 * z i ^ 2)
        · simp
    simp only [cover]
    --> ⊢ ∫ (x : Space), (∑ i ∈ range z_n, z_a i * ck_c 0 i * zg i x) * u x ^ 2 ≤ …
    rw [int_sum _ _ wz (by fun_prop), h2, Kin, ← mul_div_assoc]
    --> ⊢ ∑ i ∈ range z_n, z_a i * ck_c 0 i * ∫ (x : Space), zg i x * u x ^ 2 ≤ (z_eps * ∫ (x : Space), gradSq u x) / 2 + ∑ i ∈ range z_n, ck_c 0 i * (z_a i / √(Real.pi / z_a i) ^ 3 * z i ^ 2)
    grw [← h1]
    --> ⊢ … ≤ (∑ i ∈ range z_n, ck_c 0 i * ∫ (x : Space), zg i x * gradSq u x) / 2 + …
    rw [sum_div, ← sum_add_distrib]
    --> ⊢ … ≤ ∑ x ∈ range z_n, ((ck_c 0 x * ∫ (x_1 : Space), zg x x_1 * gradSq u x_1) / 2 + ck_c 0 x * (z_a x / √(Real.pi / z_a x) ^ 3 * z x ^ 2))
    refine sum_le_sum fun i hi => ?_
    --> i : ℕ;  hi : i ∈ range z_n
    --> ⊢ … ≤ (ck_c 0 i * ∫ (x : Space), zg i x * gradSq u x) / 2 + ck_c 0 i * (z_a i / √(Real.pi / z_a i) ^ 3 * z i ^ 2)
    have w0 : 0 ≤ ck_c 0 i := by
      simp only [ck_c, if_true]; split_ifs with h
      --> h : z_M ≤ i ∧ i < z_J  ⊢ 0 ≤ z_w i
      exacts [((F.1.2 i h.2).resolve_left (by omega)).le, le_rfl]
    have := mul_le_mul_of_nonneg_left (poincare (zpos Z (mem_range.1 hi)) (pt (z_X i)) tu) w0
    --> this : ck_c 0 i * (z_a i * ∫ (x : Space), G (z_a i) (pt (z_X i)) x * u x ^ 2) ≤ ck_c 0 i * ((∫ (x : Space), G (z_a i) (pt (z_X i)) x * gradSq u x) / 2 + z_a i / √(Real.pi / z_a i) ^ 3 * (∫ (x : Space), G (z_a i) (pt (z_X i)) x * u x) ^ 2)
    simp only [hz, zg]; /-> ⊢ z_a i * ck_c 0 i * ∫ (x : Space), G (z_a i) (pt (z_X i)) x * u x ^ 2 ≤ (ck_c 0 i * ∫ (x : Space), G (z_a i) (pt (z_X i)) x * gradSq u x) / 2 + ck_c 0 i * (z_a i / √(Real.pi / z_a i) ^ 3 * (∫ (x : Space), G (z_a i) (pt (z_X i)) x * u x) ^ 2) -/ linarith
  set a := fun p => ∑ q ∈ range z_M, fx_H q p * c q with ha
  obtain ⟨ζ, ζF, ζa⟩ : ∃ ζ : ℕ → ℝ, (∀ i, z_M ≤ i → ζ i = z i / fx_D i) ∧ ∀ p < z_M, ∑ i ∈ range z_J, ζ i * fx_Z i p = a p := by
    obtain ⟨b, hb⟩ := ((inj Z F one_lt_two).solve fun p => a p - ∑ i ∈ Ico z_M z_J, z i / fx_D i * fx_Z i p).2
    --> b : ℕ → ℝ
    --> hb : ∀ q < z_M, ∑ p ∈ range z_M, b p * (z_S p q + (if 1 = 0 then 1 else 1 - z_eps) * z_D p q) = a q - ∑ i ∈ Ico z_M z_J, z i / fx_D i * fx_Z i q
    refine ⟨fun i => if z_M ≤ i then z i / fx_D i else b i, fun i hi => if_pos hi, fun p hp => ?_⟩
    --> p : ℕ;  hp : p < z_M
    --> ⊢ ∑ i ∈ range z_J, (fun i => if z_M ≤ i then z i / fx_D i else b i) i * fx_Z i p = a p
    rw [← sum_range_add_sum_Ico _ Z.1.2.1, ← eq_sub_iff_add_eq.1 (hb p hp)]
    --> ⊢ ∑ k ∈ range z_M, … k * fx_Z k p + ∑ k ∈ Ico z_M z_J, (fun i => if z_M ≤ i then z i / fx_D i else b i) k * fx_Z k p = ∑ p_1 ∈ range z_M, b p_1 * (z_S p_1 p + (if 1 = 0 then 1 else 1 - z_eps) * z_D p_1 p) + ∑ i ∈ Ico z_M z_J, z i / fx_D i * fx_Z i p
    refine congrArg₂ (· + ·) ?_ ?_ <;> refine sum_congr rfl fun i hi => ?_
    --> i : ℕ;  hi : i ∈ range z_M
    --> ⊢ … i * fx_Z i p = b i * (z_S i p + (if 1 = 0 then 1 else 1 - z_eps) * z_D i p)
    · simp only [if_neg (mem_range.1 hi).not_ge, fx_Z, if_pos (mem_range.1 hi), if_neg one_ne_zero]
    --> i : ℕ;  hi : i ∈ Ico z_M z_J
    --> ⊢ (fun i => if z_M ≤ i then z i / fx_D i else b i) i * fx_Z i p = z i / fx_D i * fx_Z i p
    · simp only [if_pos (mem_Ico.1 hi).1]
  have K := quad_nonneg (psd_lower (K := fx_K) (fun i j => by
    --> i j : ℕ  ⊢ fx_K i j = fx_K j i
    rcases eq_or_ne i j with rfl | h
    --> ⊢ fx_K i i = fx_K i i
    · rfl
    --> h : i ≠ j
    simp only [fx_K, fx_CC_eq, gj, ← z_d_eq, norm_sub_rev (pt (z_X i)), add_comm (z_a i), mul_comm (z_a i), mul_comm (fx_C i _),
      if_neg h, if_neg h.symm]) F.2.2.2.2.2.1) ζ
  --> K : 0 ≤ quad z_J fx_K ζ
  unfold fx_K at K
  --> K : 0 ≤ quad z_J (fun i j => (0.9999 * fx_CC i j + if i = j then fx_D i - fx_E i else 0) - 1 / (2 * Real.pi * (1 - z_eps)) * gj (z_a i) (z_a j) (z_d i j)) ζ
  simp only [fx_CC_eq] at K
  --> K : 0 ≤ quad z_J (fun i j => (0.9999 * ∑ r ∈ range z_M, fx_C i r * fx_C j r + …) - …) ζ
  rw [quad_sub, quad_add, quad_mul, quad_gram, quad_diagonal (fun i => fx_D i - fx_E i), quad_mul] at K
  --> K : 0 ≤ 0.9999 * ∑ r ∈ range z_M, (∑ i ∈ range z_J, fx_C i r * ζ i) ^ 2 + ∑ i ∈ range z_J, (fx_D i - fx_E i) * ζ i ^ 2 - 1 / (2 * Real.pi * (1 - z_eps)) * quad z_J (fun i j => gj (z_a i) (z_a j) (z_d i j)) ζ
  simp only [sub_mul, sum_sub_distrib] at K
  --> K : 0 ≤ … + (∑ x ∈ range z_J, fx_D x * ζ x ^ 2 - ∑ x ∈ range z_J, fx_E x * ζ x ^ 2) - …
  have k1 : ∑ r ∈ range z_M, (∑ i ∈ range z_J, fx_B i r * ζ i) ^ 2 = ∑ r ∈ range z_M, (∑ q ∈ range z_M, fx_RH q r * c q) ^ 2 := by
    refine sum_congr rfl fun r hr => congrArg (· ^ 2) ?_
    --> r : ℕ;  hr : r ∈ range z_M  ⊢ ∑ i ∈ range z_J, fx_B i r * ζ i = ∑ q ∈ range z_M, fx_RH q r * c q
    simp only [fx_B, fx_RH, mul_comm (fx_Z _ _) (fx_R _ _), sum_assoc]
    --> ⊢ ∑ i ∈ range (r + 1), fx_R r i * ∑ j ∈ range z_J, fx_Z j i * ζ j = ∑ i ∈ range (r + 1), fx_R r i * ∑ j ∈ range z_M, fx_H j i * c j
    exact sum_congr rfl fun p hp => by simp only [mul_comm _ (ζ _), ζa p (by have := mem_range.1 hp; have := mem_range.1 hr; omega), ha]
  have k2 (i) : fx_D i * ζ i ^ 2 = z i ^ 2 / fx_D i ∧ ζ i * (∑ p ∈ range z_M, z_S i p * c p + (1 - z_eps) * z i) =
      ζ i * ∑ p ∈ range z_M, fx_Z i p * c p + (1 - z_eps) * (z i ^ 2 / fx_D i) := by
    rcases le_or_gt z_M i with h | h
    --> h : z_M ≤ i
    · simp only [ζF i h, fx_Z, if_neg h.not_gt]; by_cases h0 : fx_D i = 0
      --> h0 : fx_D i = 0
      --> ⊢ fx_D i * (z i / fx_D i) ^ 2 = z i ^ 2 / fx_D i ∧ z i / fx_D i * … = z i / fx_D i * ∑ p ∈ range z_M, z_S i p * c p + (1 - z_eps) * (z i ^ 2 / fx_D i)
      · simp [h0]
      --> h0 : ¬fx_D i = 0
      --> ⊢ fx_D i * (z i / fx_D i) ^ 2 = z i ^ 2 / fx_D i ∧ z i / fx_D i * … = z i / fx_D i * ∑ p ∈ range z_M, z_S i p * c p + (1 - z_eps) * (z i ^ 2 / fx_D i)
      · exact ⟨by field_simp, by ring⟩
    --> h : i < z_M
    · simp [fx_D, h.not_ge, hz, hu.2 i h, fx_Z, h, add_mul, sum_add_distrib, mul_assoc, ← mul_sum]
  have rz (i) (hi : i ∈ range z_J) : Rapid (zg i) := (trial_G (jpos Z (mem_range.1 hi))).rapid
  have tv := (tc.const_mul (1 / (1 - z_eps))).add tu
  --> tv : Trial fun x => 1 / (1 - z_eps) * comb c x + u x
  have D := kin_dual (ρ := fun x => ∑ i ∈ range z_J, ζ i / (1 - z_eps) * zg i x) (Rapid.sum _ fun i hi => (rz i hi).const_mul _) tv
  --> D : (2 * ∫ (x : Space), (∑ i ∈ range z_J, ζ i / (1 - z_eps) * zg i x) * (1 / (1 - z_eps) * comb c x + u x)) - (∫ (x : Space) (y : Space), ((∑ i ∈ range z_J, ζ i / (1 - z_eps) * zg i x) * ∑ i ∈ range z_J, ζ i / (1 - z_eps) * zg i y) / ‖x - y‖) / (2 * Real.pi) ≤ Kin fun x => 1 / (1 - z_eps) * comb c x + u x
  rw [repulsion_sum_sum _ _ _ _ rz rz, int_sum _ _ (fun i hi => (rz i (mem_range.2 hi)).weight) tv.rapid, kin_add tc tu] at D
  --> D : (2 * ∑ i ∈ range z_J, ζ i / (1 - z_eps) * ∫ (x : Space), zg i x * (1 / (1 - z_eps) * comb c x + u x)) - (∑ i ∈ range z_J, ζ i / (1 - z_eps) * ∑ j ∈ range z_J, ζ j / (1 - z_eps) * ∫ (x : Space) (y : Space), zg i x * zg j y / ‖x - y‖) / (2 * Real.pi) ≤ (1 / (1 - z_eps)) ^ 2 * Kin (comb c) + 2 * (1 / (1 - z_eps)) * form₁ (fun x => 0) (comb c) u + Kin u
  have := e1.ne'
  --> this : 1 - z_eps ≠ 0
  have d1 : ∑ i ∈ range z_J, ζ i / (1 - z_eps) * ∫ x, zg i x * (1 / (1 - z_eps) * comb c x + u x) =
      (quad z_M fx_H c / (1 - z_eps) + ∑ i ∈ range z_J, z i ^ 2 / fx_D i) / (1 - z_eps) := by
    have : quad z_M fx_H c = ∑ i ∈ range z_J, ζ i * ∑ p ∈ range z_M, fx_Z i p * c p := by
      rw [← sum_assoc, quad, sum_comm]
      --> ⊢ ∑ y ∈ range z_M, ∑ x ∈ range z_M, c x * fx_H x y * c y = ∑ j ∈ range z_M, (∑ i ∈ range z_J, ζ i * fx_Z i j) * c j
      exact sum_congr rfl fun p hp => by simp only [ζa p (mem_range.1 hp), ha, sum_mul, mul_comm (c _) (fx_H _ _)]
    rw [this, sum_div, ← sum_add_distrib, sum_div]
    --> ⊢ … = ∑ i ∈ range z_J, ((ζ i * ∑ p ∈ range z_M, fx_Z i p * c p) / (1 - z_eps) + z i ^ 2 / fx_D i) / (1 - z_eps)
    refine sum_congr rfl fun i hi => ?_
    --> i : ℕ;  hi : i ∈ range z_J
    --> ⊢ ζ i / (1 - z_eps) * ∫ (x : Space), zg i x * (1 / (1 - z_eps) * comb c x + u x) = ((ζ i * ∑ p ∈ range z_M, fx_Z i p * c p) / (1 - z_eps) + z i ^ 2 / fx_D i) / (1 - z_eps)
    have := zg_split Z (mem_range.1 hi) tu c (1 / (1 - z_eps)) 1
    --> this : ∫ (x : Space), zg i x * (1 / (1 - z_eps) * comb c x + 1 * u x) = 1 / (1 - z_eps) * ∑ p ∈ range z_M, z_S i p * c p + 1 * ∫ (x : Space), zg i x * u x
    simp only [one_mul] at this
    --> this : ∫ (x : Space), zg i x * (1 / (1 - z_eps) * comb c x + u x) = … + ∫ (x : Space), zg i x * u x
    rw [this]
    --> ⊢ ζ i / (1 - z_eps) * (1 / (1 - z_eps) * ∑ p ∈ range z_M, z_S i p * c p + ∫ (x : Space), zg i x * u x) = …
    linear_combination (norm := skip) (k2 i).2 / (1 - z_eps) ^ 2
    --> ⊢ … + (ζ i * ∑ p ∈ range z_M, fx_Z i p * c p + (1 - z_eps) * (z i ^ 2 / fx_D i)) / (1 - z_eps) ^ 2 - (… + ζ i * (∑ p ∈ range z_M, z_S i p * c p + (1 - z_eps) * z i) / (1 - z_eps) ^ 2) = 0
    simp only [hz]; field_simp; /-> ⊢ ζ i * (∑ x ∈ range z_M, z_S i x * c x + (1 - z_eps) * ∫ (x : Space), zg i x * u x) + (ζ i * ∑ x ∈ range z_M, fx_Z i x * c x + (1 - z_eps) * (∫ (x : Space), zg i x * u x) ^ 2 / fx_D i) - (ζ i * ∑ x ∈ range z_M, fx_Z i x * c x + (1 - z_eps) * (∫ (x : Space), zg i x * u x) ^ 2 / fx_D i + ζ i * (∑ x ∈ range z_M, z_S i x * c x + (1 - z_eps) * ∫ (x : Space), zg i x * u x)) = (1 - z_eps) ^ 2 * 0 -/ ring
  have d2 : ∑ i ∈ range z_J, ζ i / (1 - z_eps) * ∑ j ∈ range z_J, ζ j / (1 - z_eps) * ∫ x, ∫ y, zg i x * zg j y / ‖x - y‖ =
      quad z_J (fun i j => gj (z_a i) (z_a j) (z_d i j)) ζ / (1 - z_eps) ^ 2 := by
    simp only [quad, mul_sum, sum_div]
    --> ⊢ ∑ x ∈ range z_J, ∑ i ∈ range z_J, ζ x / (1 - z_eps) * (ζ i / (1 - z_eps) * ∫ (x_1 : Space) (y : Space), zg x x_1 * zg i y / ‖x_1 - y‖) = ∑ x ∈ range z_J, ∑ i ∈ range z_J, ζ x * gj (z_a x) (z_a i) (z_d x i) * ζ i / (1 - z_eps) ^ 2
    refine sum_congr rfl fun i hi => sum_congr rfl fun j hj => ?_
    --> i : ℕ;  hi : i ∈ range z_J;  j : ℕ;  hj : j ∈ range z_J
    --> ⊢ ζ i / (1 - z_eps) * (ζ j / (1 - z_eps) * ∫ (x : Space) (y : Space), zg i x * zg j y / ‖x - y‖) = ζ i * gj (z_a i) (z_a j) (z_d i j) * ζ j / (1 - z_eps) ^ 2
    simp only [zg, coul_GG (jpos Z (mem_range.1 hi)) (jpos Z (mem_range.1 hj)), z_d_eq]; /-> ⊢ ζ i / (1 - z_eps) * (ζ j / (1 - z_eps) * gj (z_a i) (z_a j) (z_d i j)) = … -/ field_simp
  have T : Kin (comb c) = quad z_M fx_G c := by
    have b (p) (hp : p ∈ range z_M) := btrial Z (mem_range.1 hp)
    --> b : ∀ p ∈ range z_M, Trial (zg p)
    rw [kin_eq _ tc]
    --> ⊢ form₁ (fun x => 0) (comb c) (comb c) = quad z_M fx_G c
    refine (form₁_sum_sum (Weight.const 0) _ _ c c b b).trans (quad_congr (fun p hp q hq => ?_) c)
    --> p : ℕ;  hp : p < z_M;  q : ℕ;  hq : q < z_M  ⊢ form₁ (fun x => 0) (zg p) (zg q) = fx_G p q
    rw [fx_G, ← z_d_eq]; /-> ⊢ form₁ (fun x => 0) (zg p) (zg q) = gt (z_a p) (z_a q) (‖pt (z_X p) - pt (z_X q)‖ ^ 2) -/ exact kin_GG (bpos Z hp) (bpos Z hq)
  have U := kin_add tc tu 1
  --> U : (Kin fun x => 1 * comb c x + u x) = 1 ^ 2 * Kin (comb c) + 2 * 1 * form₁ (fun x => 0) (comb c) u + Kin u
  simp only [one_mul] at U
  --> U : (Kin fun x => comb c x + u x) = 1 ^ 2 * Kin (comb c) + 2 * 1 * form₁ (fun x => 0) (comb c) u + Kin u
  unfold fx_T
  --> ⊢ quad z_M (fun p q => 2 / (1 - z_eps) * fx_H p q - ∑ r ∈ range z_M, fx_RH p r * fx_RH q r - z_eps / (1 - z_eps) * fx_G p q) c + ∫ (x : Space), cover x * u x ^ 2 ≤ Kin fun x => comb c x + u x
  rw [U, quad_sub, quad_sub, quad_gram, quad_mul, quad_mul, ← T, ← k1]
  --> ⊢ 2 / (1 - z_eps) * quad z_M fx_H c - ∑ r ∈ range z_M, (∑ i ∈ range z_J, fx_B i r * ζ i) ^ 2 - z_eps / (1 - z_eps) * Kin (comb c) + ∫ (x : Space), cover x * u x ^ 2 ≤ 1 ^ 2 * Kin (comb c) + 2 * 1 * form₁ (fun x => 0) (comb c) u + Kin u
  rw [d1, d2] at D
  --> D : 2 * ((quad z_M fx_H c / (1 - z_eps) + ∑ i ∈ range z_J, z i ^ 2 / fx_D i) / (1 - z_eps)) - quad z_J (fun i j => gj (z_a i) (z_a j) (z_d i j)) ζ / (1 - z_eps) ^ 2 / (2 * Real.pi) ≤ …
  simp only [(k2 _).1] at K
  --> K : 0 ≤ … + (∑ x ∈ range z_J, z x ^ 2 / fx_D x - ∑ x ∈ range z_J, fx_E x * ζ x ^ 2) - …
  have D' := mul_le_mul_of_nonneg_left D e1.le
  --> D' : (1 - z_eps) * (2 * ((quad z_M fx_H c / (1 - z_eps) + ∑ i ∈ range z_J, z i ^ 2 / fx_D i) / (1 - z_eps)) - quad z_J (fun i j => gj (z_a i) (z_a j) (z_d i j)) ζ / (1 - z_eps) ^ 2 / (2 * Real.pi)) ≤ (1 - z_eps) * ((1 / (1 - z_eps)) ^ 2 * Kin (comb c) + 2 * (1 / (1 - z_eps)) * form₁ (fun x => 0) (comb c) u + Kin u)
  have R := fx_round ζ
  --> R : 0.9999 * ∑ r ∈ range z_M, (∑ i ∈ range z_J, fx_C i r * ζ i) ^ 2 ≤ ∑ r ∈ range z_M, (∑ i ∈ range z_J, fx_B i r * ζ i) ^ 2 + ∑ i ∈ range z_J, fx_E i * ζ i ^ 2
  generalize (0.9999 : ℝ) = t at R K
  --> t : ℝ
  --> R : t * ∑ r ∈ range z_M, (∑ i ∈ range z_J, fx_C i r * ζ i) ^ 2 ≤ ∑ r ∈ range z_M, (∑ i ∈ range z_J, fx_B i r * ζ i) ^ 2 + ∑ i ∈ range z_J, fx_E i * ζ i ^ 2
  --> K : 0 ≤ t * … + … - …
  linear_combination (norm := skip) D' + K + P + R
  apply le_of_eq; field_simp; ring

theorem ua_pos {k} (hk : k < u_n) : 0 < u_a k :=
  have h := F.2.2.1 0 (by simp) k hk
  (zpos Z h.2.2.1).trans h.2.2.2.1

theorem slow_UA (A w) : Slow (UA A w) := Slow.sum _ fun _ hk => (trial_G (ua_pos Z F (mem_range.1 hk))).slow.const_mul _

theorem nuc_bessel {A} (hA : A < 12) {v : Space → ℝ} (hv : Trial v) :
    ∑ r ∈ range (u_m A), (∑ i ∈ range (u_m A), u_C A r i * ∫ x, zg (u_ix A i) x * v x) ^ 2 ≤
      ∫ x, UA A (fun k => if k < u_j then 1 else 0) x * v x ^ 2 := by
  obtain ⟨n1, jn, n2, e, hs, chk⟩ := F.2.2.2.1
  --> n1 : 0 < u_j;  jn : u_j ≤ u_n;  n2 : 0 < v_n;  e : u_a 0 + v_b 0 = 0
  --> hs : ∀ i < u_j, ∀ j < v_n, 0 ≤ u_a i + v_b j
  --> chk : ∀ i < 8000, 1 - u_c 0 * v_d 0 ≤ k_P4 (k_g i) (k_g (i + 1)) 0 + ∑ k ∈ range 5, min 0 (k_P4 (k_g i) (k_g (i + 1)) (k + 1))
  obtain ⟨hix, hG⟩ := F.2.2.2.2.1 A hA
  --> hix : ∀ i < u_m A, u_ix A i < z_M ∧ ∀ l < v_n, 0 < 2 * z_a (u_ix A i) + v_b l
  --> hG : psd (u_m A) fun r s => ↑(if r = s then 1 else 0) - ∑ i ∈ range (u_m A), u_C A r i * u_CG A s i
  obtain ⟨β, hβ⟩ : ∃ β : ℕ → ℝ, ∀ r, ∑ i ∈ range (u_m A), u_C A r i * ∫ x, zg (u_ix A i) x * v x = β r := ⟨_, fun _ => rfl⟩
  obtain ⟨d, hd⟩ : ∃ d : ℕ → ℝ, ∀ i, ∑ r ∈ range (u_m A), β r * u_C A r i = d i := ⟨_, fun _ => rfl⟩
  have h := quad_le hG β
  --> h : quad (u_m A) (fun i j => ∑ i_1 ∈ range (u_m A), u_C A i i_1 * u_CG A j i_1) β ≤ quad (u_m A) (fun i j => ↑(if i = j then 1 else 0)) β
  push_cast at h
  --> h : … ≤ quad (u_m A) (fun i j => if i = j then 1 else 0) β
  rw [quad_diagonal (fun _ => 1)] at h
  --> h : … ≤ ∑ i ∈ range (u_m A), 1 * β i ^ 2
  simp only [quad_sum, quad_outer, u_CG, sum_assoc, one_mul] at h
  --> h : ∑ x ∈ range (u_m A), (∑ i ∈ range (u_m A), u_C A i x * β i) * ∑ i ∈ range (u_m A), u_G A x i * ∑ j ∈ range (u_m A), u_C A j i * β j ≤ ∑ x ∈ range (u_m A), β x ^ 2
  simp only [mul_comm _ (β _), hd] at h
  --> h : ∑ x ∈ range (u_m A), d x * ∑ x_1 ∈ range (u_m A), u_G A x x_1 * d x_1 ≤ ∑ x ∈ range (u_m A), β x ^ 2
  have tχ : Trial fun x => ∑ i ∈ range (u_m A), d i * zg (u_ix A i) x := Trial.sum _ fun i hi => (btrial Z (hix i (mem_range.1 hi)).1).const_mul _
  have h1 : ∫ x, (∑ i ∈ range (u_m A), d i * zg (u_ix A i) x) * v x = ∑ r ∈ range (u_m A), β r ^ 2 := by
    rw [int_sum _ _ (fun i hi => (btrial Z (hix i hi).1).weight) hv.rapid]; /-> ⊢ ∑ i ∈ range (u_m A), d i * ∫ (x : Space), zg (u_ix A i) x * v x = ∑ r ∈ range (u_m A), β r ^ 2 -/ simp only [← hd, sum_assoc, hβ, sq]
  let H (f : Space → ℝ) (t : ℝ) := Integrable f ∧ ∫ x, f x = t
  have S {n} {f : ℕ → Space → ℝ} {t : ℕ → ℝ} (w : ℕ → ℝ) (h : ∀ i < n, H (f i) (t i)) : H (fun x => ∑ i ∈ range n, w i * f i x) (∑ i ∈ range n, w i * t i) :=
    have I (i) (hi : i ∈ range n) := (h i (mem_range.1 hi)).1.const_mul (w i)
    ⟨integrable_finsetSum _ I, (integral_finsetSum _ I).trans (sum_congr rfl fun i hi => by rw [integral_const_mul, (h i (mem_range.1 hi)).2])⟩
  have h2 := S d fun i hi => S d fun j hj => show H (fun x => ∑ l ∈ range v_n, v_d l * (G (v_b l) (pt (nu_X A)) x * (zg (u_ix A i) x * zg (u_ix A j) x))) (u_G A i j) by
    obtain ⟨i1, i2⟩ := hix i hi
    --> hi : i < u_m A;  i1 : u_ix A i < z_M;  i2 : ∀ l < v_n, 0 < 2 * z_a (u_ix A i) + v_b l
    obtain ⟨j1, j2⟩ := hix j hj
    --> hj : j < u_m A;  j1 : u_ix A j < z_M;  j2 : ∀ l < v_n, 0 < 2 * z_a (u_ix A j) + v_b l
    rw [u_G, if_pos ⟨hi, hj⟩]
    --> ⊢ H … (∑ l ∈ range v_n, v_d l * u_g A (v_b l) (u_ix A i) (u_ix A j))
    refine S v_d fun l hl => ?_
    --> l : ℕ;  hl : l < v_n
    --> ⊢ H (fun x => G (v_b l) (pt (nu_X A)) x * (zg (u_ix A i) x * zg (u_ix A j) x)) (u_g A (v_b l) (u_ix A i) (u_ix A j))
    have p : 0 < z_a (u_ix A i) + z_a (u_ix A j) + v_b l := by linarith [i2 l hl, j2 l hl]
    exact ⟨integrable_GGG (add_pos (bpos Z i1) (bpos Z j1)) p, u_g_eq Z i1 j1 p A⟩
  --> h2 : H (fun x => ∑ i ∈ range (u_m A), d i * ∑ i_1 ∈ range (u_m A), d i_1 * ∑ l ∈ range v_n, v_d l * (G (v_b l) (pt (nu_X A)) x * (zg (u_ix A i) x * zg (u_ix A i_1) x))) (∑ i ∈ range (u_m A), d i * ∑ i_1 ∈ range (u_m A), d i_1 * u_G A i i_1)
  have I3 := ((hv.rapid.pow 2).slow_mul (slow_UA Z F A fun k => if k < u_j then 1 else 0)).integrable
  --> I3 : Integrable (fun x => UA A (fun k => if k < u_j then 1 else 0) x * v x ^ 2) volume
  have m := integral_mono_ae ((tχ.rapid.mul_slow hv.slow).integrable.const_mul 2) (h2.1.add I3) (by
    --> ⊢ (fun x => 2 * ((∑ i ∈ range (u_m A), d i * zg (u_ix A i) x) * v x)) ≤ᵐ[volume] (fun x => ∑ i ∈ range (u_m A), d i * ∑ i_1 ∈ range (u_m A), d i_1 * ∑ l ∈ range v_n, v_d l * (G (v_b l) (pt (nu_X A)) x * (zg (u_ix A i) x * zg (u_ix A i_1) x))) + fun x => …
    filter_upwards [volume.ae_ne (pt (nu_X A))] with x hx
    --> x : Space;  hx : x ≠ pt (nu_X A)
    --> ⊢ 2 * ((∑ i ∈ range (u_m A), d i * zg (u_ix A i) x) * v x) ≤ ((fun x => ∑ i ∈ range (u_m A), d i * ∑ i_1 ∈ range (u_m A), d i_1 * ∑ l ∈ range v_n, v_d l * (G (v_b l) (pt (nu_X A)) x * (zg (u_ix A i) x * zg (u_ix A i_1) x))) + fun x => UA A (fun k => if k < u_j then 1 else 0) x * v x ^ 2) x
    have := (Minorant.sum fun i hi => .sum fun j hj => minorant_gaussian (r₀ := k_g 0) (n := 5)
      (u_c i * v_d j - if i = 0 ∧ j = 0 then u_c i * v_d j else 0) (hs i hi j hj)).le (x := ‖x - pt (nu_X A)‖) chk
      (by simp) (by simp [k_g]) (norm_sub_pos_iff.2 hx) (by simp [k_g]) (.inl (by simp [k_g]))
    --> this : 1 - u_c 0 * v_d 0 ≤ ∑ j ∈ range u_j, ∑ j_1 ∈ range v_n, (u_c j * v_d j_1 - if j = 0 ∧ j_1 = 0 then u_c j * v_d j_1 else 0) * Real.exp (-(u_a j + v_b j_1) * ‖x - pt (nu_X A)‖ ^ 2)
    simp only [sub_mul, sum_sub_distrib, ite_and, ite_mul, zero_mul, sum_ite_irrel, sum_const_zero, sum_ite_eq', mem_range,
      n1, n2, if_true, e, neg_zero, Real.exp_zero, mul_one, sub_le_sub_iff_right] at this
    --> this : 1 ≤ ∑ x_1 ∈ range u_j, ∑ x_2 ∈ range v_n, u_c x_1 * v_d x_2 * Real.exp (-(u_a x_1 + v_b x_2) * ‖x - pt (nu_X A)‖ ^ 2)
    have eU : ∑ k ∈ range u_j, u_c k * G (u_a k) (pt (nu_X A)) x = UA A (fun k => if k < u_j then 1 else 0) x :=
      sum_subset_zero_on_sdiff (range_mono jn) (fun k hk => by simp [mt mem_range.2 (mem_sdiff.1 hk).2]) fun k hk => by simp [mem_range.1 hk]
    have w0 : 0 ≤ ∑ k ∈ range u_j, u_c k * G (u_a k) (pt (nu_X A)) x :=
      sum_nonneg fun k hk => mul_nonneg (F.2.2.1 A hA k ((mem_range.1 hk).trans_le jn)).1 G_pos.le
    have w1 : 1 ≤ (∑ k ∈ range u_j, u_c k * G (u_a k) (pt (nu_X A)) x) * ∑ l ∈ range v_n, v_d l * G (v_b l) (pt (nu_X A)) x := by
      rw [sum_mul_sum]
      --> ⊢ 1 ≤ ∑ i ∈ range u_j, ∑ j ∈ range v_n, u_c i * G (u_a i) (pt (nu_X A)) x * (v_d j * G (v_b j) (pt (nu_X A)) x)
      refine this.trans_eq (sum_congr rfl fun i _ => sum_congr rfl fun j _ => ?_)
      --> i : ℕ;  x✝¹ : i ∈ range u_j;  j : ℕ;  x✝ : j ∈ range v_n
      --> ⊢ u_c i * v_d j * Real.exp (-(u_a i + v_b j) * ‖x - pt (nu_X A)‖ ^ 2) = …
      simp only [G, neg_add, add_mul, Real.exp_add]; /-> ⊢ u_c i * v_d j * (Real.exp (-u_a i * ‖x - pt (nu_X A)‖ ^ 2) * Real.exp (-v_b j * ‖x - pt (nu_X A)‖ ^ 2)) = u_c i * Real.exp (-u_a i * ‖x - pt (nu_X A)‖ ^ 2) * (v_d j * Real.exp (-v_b j * ‖x - pt (nu_X A)‖ ^ 2)) -/ ring
    have e2 (w : ℝ) : ∑ i ∈ range (u_m A), d i * ∑ j ∈ range (u_m A), d j * (w * (zg (u_ix A i) x * zg (u_ix A j) x)) =
        w * (∑ i ∈ range (u_m A), d i * zg (u_ix A i) x) ^ 2 := by
      rw [sq, sum_mul_sum]; simp only [mul_sum]; /-> ⊢ ∑ x_1 ∈ range (u_m A), ∑ i ∈ range (u_m A), d x_1 * (d i * (w * (zg (u_ix A x_1) x * zg (u_ix A i) x))) = ∑ x_1 ∈ range (u_m A), ∑ i ∈ range (u_m A), w * (d x_1 * zg (u_ix A x_1) x * (d i * zg (u_ix A i) x)) -/ exact sum_congr rfl fun _ _ => sum_congr rfl fun _ _ => by ring
    simp only [Pi.add_apply, ← eU, ← mul_assoc (v_d _), ← sum_mul, e2]
    --> ⊢ … ≤ (∑ i ∈ range v_n, v_d i * G (v_b i) (pt (nu_X A)) x) * (∑ i ∈ range (u_m A), d i * zg (u_ix A i) x) ^ 2 + (∑ k ∈ range u_j, u_c k * G (u_a k) (pt (nu_X A)) x) * v x ^ 2
    generalize ∑ k ∈ range u_j, u_c k * G (u_a k) (pt (nu_X A)) x = w, ∑ l ∈ range v_n, v_d l * G (v_b l) (pt (nu_X A)) x = r,
      ∑ i ∈ range (u_m A), d i * zg (u_ix A i) x = y at w0 w1 ⊢
    --> w r y : ℝ;  w0 : 0 ≤ w;  w1 : 1 ≤ w * r  ⊢ 2 * (y * v x) ≤ r * y ^ 2 + w * v x ^ 2
    refine le_of_mul_le_mul_left ?_ (w0.lt_of_ne (by rintro rfl; /-> w0 : 0 ≤ 0;  w1 : 1 ≤ 0 * r  ⊢ False -/ linarith))
    --> ⊢ w * (2 * (y * v x)) ≤ w * (r * y ^ 2 + w * v x ^ 2)
    nlinarith only [sq_nonneg (y - w * v x), mul_le_mul_of_nonneg_left w1 (sq_nonneg y)])
  --> m : ∫ (x : Space), 2 * ((∑ i ∈ range (u_m A), d i * zg (u_ix A i) x) * v x) ≤ ∫ (x : Space), ((fun x => ∑ i ∈ range (u_m A), d i * ∑ i_1 ∈ range (u_m A), d i_1 * ∑ l ∈ range v_n, v_d l * (G (v_b l) (pt (nu_X A)) x * (zg (u_ix A i) x * zg (u_ix A i_1) x))) + fun x => UA A (fun k => if k < u_j then 1 else 0) x * v x ^ 2) x
  rw [integral_const_mul, h1, integral_add' h2.1 I3, h2.2] at m
  --> m : 2 * ∑ r ∈ range (u_m A), β r ^ 2 ≤ ∑ i ∈ range (u_m A), d i * ∑ i_1 ∈ range (u_m A), d i_1 * u_G A i i_1 + ∫ (a : Space), UA A (fun k => if k < u_j then 1 else 0) a * v a ^ 2 ∂volume
  simp only [mul_comm (u_G _ _ _)] at h
  --> h : ∑ x ∈ range (u_m A), d x * ∑ x_1 ∈ range (u_m A), d x_1 * u_G A x x_1 ≤ ∑ x ∈ range (u_m A), β x ^ 2
  simp only [hβ]; /-> ⊢ ∑ x ∈ range (u_m A), β x ^ 2 ≤ ∫ (x : Space), UA A (fun k => if k < u_j then 1 else 0) x * v x ^ 2 -/ linarith

theorem nuc_term {A : ℕ} (hA : A < 12) (hu : Perp c u) :
    ∫ x, UA A (fun _ => 1) x * (comb c x + u x) ^ 2 ≤ quad z_M (u_M A) c + ∫ x, UA A (fun k => 1 + u_s A k) x * u x ^ 2 := by
  have tu := hu.1
  --> tu : Trial u
  have tc := trial_comb Z c
  --> tc : Trial (comb c)
  have sl := slow_UA Z F A
  --> sl : ∀ (w : ℕ → ℝ), Slow (UA A w)
  have s0 := (F.2.2.1 A hA 0 (F.2.2.2.1.1.trans_le F.2.2.2.1.2.1)).2.1
  --> s0 : 0 < u_s A 0
  unfold u_M
  --> ⊢ … ≤ quad z_M (fun p q => ∑ k ∈ range u_n, u_c k * (1 + 1 / u_s A k) * u_g A (u_a k) p q - 1 / u_s A 0 * ∑ r ∈ range (u_m A), u_CS p A r * u_CS q A r) c + …
  rw [quad_sub, quad_mul, quad_gram, quad, ← comb_comb Z (sl fun k => 1 + 1 / u_s A k).weight fun p hp q hq =>
    (int_sum _ _ (fun k hk => (trial_G (ua_pos Z F hk)).weight) ((btrial Z hp).rapid.mul_slow (btrial Z hq).slow)).trans
      (sum_congr rfl fun k hk => congrArg _ (u_g_eq Z hp hq (add_pos (add_pos (bpos Z hp) (bpos Z hq)) (ua_pos Z F (mem_range.1 hk))) A))]
  --> ⊢ … ≤ (∫ (x : Space), UA A (fun k => 1 + 1 / u_s A k) x * (comb c x * comb c x)) - 1 / u_s A 0 * ∑ r ∈ range (u_m A), (∑ i ∈ range z_M, u_CS i A r * c i) ^ 2 + …
  have B := nuc_bessel Z F hA ((tc.const_mul 1).add (tu.const_mul (-u_s A 0)))
  --> B : ∑ r ∈ range (u_m A), (∑ i ∈ range (u_m A), u_C A r i * ∫ (x : Space), zg (u_ix A i) x * (1 * comb c x + -u_s A 0 * u x)) ^ 2 ≤ ∫ (x : Space), UA A (fun k => if k < u_j then 1 else 0) x * (1 * comb c x + -u_s A 0 * u x) ^ 2
  rw [sum_congr rfl fun r hr => show _ = (∑ p ∈ range z_M, u_CS p A r * c p) ^ 2 by
    simp only [u_CS, mem_range.1 hr, if_true, sum_assoc]
    --> ⊢ … = (∑ i ∈ range (u_m A), u_C A r i * ∑ j ∈ range z_M, (z_S (u_ix A i) j - u_s A 0 * z_D (u_ix A i) j) * c j) ^ 2
    refine congrArg (· ^ 2) (sum_congr rfl fun i hi => ?_)
    --> i : ℕ;  hi : i ∈ range (u_m A)
    --> ⊢ u_C A r i * ∫ (x : Space), zg (u_ix A i) x * (1 * comb c x + -u_s A 0 * u x) = u_C A r i * ∑ j ∈ range z_M, (z_S (u_ix A i) j - u_s A 0 * z_D (u_ix A i) j) * c j
    have i1 := ((F.2.2.2.2.1 A hA).1 i (mem_range.1 hi)).1
    --> i1 : u_ix A i < z_M
    rw [zg_split Z (i1.trans_le Z.1.2.1) tu, hu.2 _ i1]
    --> ⊢ u_C A r i * (1 * ∑ p ∈ range z_M, z_S (u_ix A i) p * c p + -u_s A 0 * ∑ q ∈ range z_M, z_D (u_ix A i) q * c q) = …
    simp only [sub_mul, sum_sub_distrib, mul_assoc, ← mul_sum]; ring] at B
  --> B : ∑ r ∈ range (u_m A), (∑ p ∈ range z_M, u_CS p A r * c p) ^ 2 ≤ …
  grw [B]
  --> ⊢ … ≤ (… - 1 / u_s A 0 * ∫ (x : Space), UA A (fun k => if k < u_j then 1 else 0) x * (1 * comb c x + -u_s A 0 * u x) ^ 2) + …
  simp (disch := fun_prop) only [← integral_const_mul, ← integral_add, ← integral_sub]
  --> ⊢ … ≤ ∫ (a : Space), UA A (fun k => 1 + 1 / u_s A k) a * (comb c a * comb c a) - 1 / u_s A 0 * (UA A (fun k => if k < u_j then 1 else 0) a * (1 * comb c a + -u_s A 0 * u a) ^ 2) + UA A (fun k => 1 + u_s A k) a * u a ^ 2
  refine integral_mono (by fun_prop) (by fun_prop) fun x => ?_
  --> x : Space
  --> ⊢ … ≤ UA A (fun k => 1 + 1 / u_s A k) x * (comb c x * comb c x) - 1 / u_s A 0 * (UA A (fun k => if k < u_j then 1 else 0) x * (1 * comb c x + -u_s A 0 * u x) ^ 2) + UA A (fun k => 1 + u_s A k) x * u x ^ 2
  simp only [UA, sum_mul, mul_sum, ← sum_sub_distrib, ← sum_add_distrib]
  --> ⊢ ∑ i ∈ range u_n, u_c i * 1 * G (u_a i) (pt (nu_X A)) x * (comb c x + u x) ^ 2 ≤ ∑ x_1 ∈ range u_n, (u_c x_1 * (1 + 1 / u_s A x_1) * G (u_a x_1) (pt (nu_X A)) x * (comb c x * comb c x) - 1 / u_s A 0 * ((u_c x_1 * if x_1 < u_j then 1 else 0) * G (u_a x_1) (pt (nu_X A)) x * (1 * comb c x + -u_s A 0 * u x) ^ 2) + u_c x_1 * (1 + u_s A x_1) * G (u_a x_1) (pt (nu_X A)) x * u x ^ 2)
  refine sum_le_sum fun k hk => ?_
  --> k : ℕ;  hk : k ∈ range u_n
  --> ⊢ u_c k * 1 * G (u_a k) (pt (nu_X A)) x * (comb c x + u x) ^ 2 ≤ u_c k * (1 + 1 / u_s A k) * G (u_a k) (pt (nu_X A)) x * (comb c x * comb c x) - 1 / u_s A 0 * ((u_c k * if k < u_j then 1 else 0) * G (u_a k) (pt (nu_X A)) x * (1 * comb c x + -u_s A 0 * u x) ^ 2) + u_c k * (1 + u_s A k) * G (u_a k) (pt (nu_X A)) x * u x ^ 2
  obtain ⟨c0, s1, -, -, e⟩ := F.2.2.1 A hA k (mem_range.1 hk)
  --> c0 : 0 ≤ u_c k;  s1 : 0 < u_s A k;  e : u_j ≤ k ∨ u_s A k = u_s A 0
  have g : 0 < G (u_a k) (pt (nu_X A)) x := G_pos
  split_ifs with h
  --> h : k < u_j
  --> ⊢ … ≤ … - 1 / u_s A 0 * (u_c k * 1 * G (u_a k) (pt (nu_X A)) x * (1 * comb c x + -u_s A 0 * u x) ^ 2) + …
  · rw [e.resolve_left h.not_ge]; apply le_of_eq; field_simp; /-> ⊢ u_c k * (comb c x + u x) ^ 2 * u_s A 0 = u_c k * (comb c x ^ 2 * (u_s A 0 + 1) - (comb c x + -(u x * u_s A 0)) ^ 2 + u x ^ 2 * u_s A 0 * (1 + u_s A 0)) -/ ring
  --> h : ¬k < u_j
  --> ⊢ … ≤ … - 1 / u_s A 0 * (u_c k * 0 * G (u_a k) (pt (nu_X A)) x * (1 * comb c x + -u_s A 0 * u x) ^ 2) + …
  · have : 0 ≤ u_c k * G (u_a k) (pt (nu_X A)) x / u_s A k * (comb c x - u_s A k * u x) ^ 2 := by positivity
    linear_combination (norm := skip) this
    --> ⊢ … + u_c k * G (u_a k) (pt (nu_X A)) x / u_s A k * (comb c x - u_s A k * u x) ^ 2 - (… + 0) ≤ 0
    apply le_of_eq; field_simp; /-> ⊢ u_c k * G (u_a k) (pt (nu_X A)) x * ((comb c x + u x) ^ 2 * u_s A k + (comb c x - u x * u_s A k) ^ 2) * u_s A 0 - (u_c k * G (u_a k) (pt (nu_X A)) x * (comb c x ^ 2 * (u_s A k + 1) * u_s A 0 - u_s A k * 0 * (comb c x + -(u x * u_s A 0)) ^ 2 + u x ^ 2 * u_s A k * u_s A 0 * (1 + u_s A k)) + u_s A k * u_s A 0 * 0) = u_s A k * u_s A 0 * 0 -/ ring

end Cav
end
end

-- Module Cav
section
/-! The cavity: a lower bound on its energy, and a trial state built from any molecular state. -/
noncomputable section
open QM Finset
namespace Cav

variable {N up : ℕ} {nuc : List (ℝ × Space)} {ω l : ℝ}

def cav (N up : ℕ) (nuc : List (ℝ × Space)) (ω l : ℝ) := (molecule N up nuc).inCavity ω ![0, 0, l]

def Xz (z : Config N) : ℝ := ∑ i, z i 2

def fld (ω l : ℝ) (k : Fin 3) (x : Config (N + 1)) : ℝ :=
  ω * x (Fin.last N) k - ![0, 0, l] k * ∑ i : Fin N, x i.castSucc k

theorem mass_eq (i) : (cav N up nuc ω l).mass i = 1 := by
  refine Fin.lastCases ?_ (fun i => ?_) i <;> simp [cav, Particles.inCavity, molecule]

theorem pot_eq : (cav N up nuc ω l).potential = fun x =>
    (molecule N up nuc).potential (Fin.init x) + ∑ k, (fld ω l k x ^ 2 - ω) / 2 := rfl

def initL : Config (N + 1) →L[ℝ] Config N := .pi fun a => .proj a.castSucc

theorem weight_init : Weight fun x : Config (N + 1) => (molecule N up nuc).potential (Fin.init x) :=
  (Weight.molecule up nuc).comp (Onto.clm initL fun z => ⟨Fin.snoc z 0, by ext1 a; simp [initL]⟩)

theorem tempered_fld (k) : Tempered (fld (N := N) ω l k) := by unfold fld; /-> ⊢ Tempered fun x => ω * (x (Fin.last N)).ofLp k - ![0, 0, l] k * ∑ i, (x i.castSucc).ofLp k -/ fun_prop

theorem weight_cav : Weight (cav N up nuc ω l).potential := by
  have := fun k => (tempered_fld (N := N) (ω := ω) (l := l) k).slow
  rw [pot_eq]
  exact weight_init.add (by fun_prop)

def lab (N up : ℕ) (i : Fin (N + 1)) : ℕ := if i.val = N then 2 else if i.val < up then 0 else 1

theorem snoc_swap (z : Config N) (q : Space) (i j : Fin N) :
    (Fin.snoc (α := fun _ => Space) z q) ∘ Equiv.swap i.castSucc j.castSucc =
      Fin.snoc (α := fun _ => Space) (z ∘ Equiv.swap i j) q := by
  ext1 a
  refine Fin.lastCases ?_ (fun a => ?_) a
  · simp [Equiv.swap_apply_of_ne_of_ne (Fin.castSucc_lt_last i).ne' (Fin.castSucc_lt_last j).ne']
  · simp [(Fin.castSucc_injective N).swap_apply]

theorem allowed_eq : (cav N up nuc ω l).Allowed = fun ψ => ∀ i j, i ≠ j → lab N up i = lab N up j →
    ∀ x, ψ (x ∘ Equiv.swap i j) = if lab N up i ∈ ([] : List ℕ) then ψ x else -ψ x := by
  ext ψ
  --> ψ : (Fin (N + 1) → Space) → ℝ  ⊢ (cav N up nuc ω l).Allowed ψ ↔ …
  constructor
  --> ⊢ (cav N up nuc ω l).Allowed ψ → …
  · intro h i j hij hl x
    --> h : (cav N up nuc ω l).Allowed ψ;  i j : Fin (N + 1);  hij : i ≠ j;  hl : lab N up i = lab N up j
    --> x : Fin (N + 1) → Space
    have hne : i.val ≠ j.val := Fin.val_ne_of_ne hij
    have : i.val < N ∧ j.val < N ∧ (i.val < up ↔ j.val < up) := by
      have := i.2; have := j.2
      --> this✝ : ↑i < N + 1;  this : ↑j < N + 1
      unfold lab at hl; /-> hl : (if ↑i = N then 2 else if ↑i < up then 0 else 1) = if ↑j = N then 2 else if ↑j < up then 0 else 1 -/ split_ifs at hl <;> omega
    have h2 := h (x (Fin.last N)) ⟨i, this.1⟩ ⟨j, this.2.1⟩ (by simpa using hne) this.2.2 (Fin.init x)
    --> h2 : (fun x_1 => ψ (Fin.snoc x_1 (x (Fin.last N)))) (Fin.init x ∘ ⇑(Equiv.swap ⟨↑i, ⋯⟩ ⟨↑j, ⋯⟩)) = -(fun x_1 => ψ (Fin.snoc x_1 (x (Fin.last N)))) (Fin.init x)
    simp only [← snoc_swap, Fin.snoc_init_self] at h2
    --> h2 : ψ (x ∘ ⇑(Equiv.swap ⟨↑i, ⋯⟩.castSucc ⟨↑j, ⋯⟩.castSucc)) = -ψ x
    simpa using h2
  --> ⊢ (∀ (i j : Fin (N + 1)), …) → (cav N up nuc ω l).Allowed ψ
  · intro h q i j hij hl z
    --> h : ∀ (i j : Fin (N + 1)), i ≠ j → lab N up i = lab N up j → ∀ (x : Fin (N + 1) → Space), ψ (x ∘ ⇑(Equiv.swap i j)) = if lab N up i ∈ [] then ψ x else -ψ x
    --> q : Space;  i j : Fin N;  hij : i ≠ j;  hl : ↑i < up ↔ ↑j < up;  z : Fin N → Space
    --> ⊢ (fun x => ψ (Fin.snoc x q)) (z ∘ ⇑(Equiv.swap i j)) = -(fun x => ψ (Fin.snoc x q)) z
    have := h i.castSucc j.castSucc (by simpa using hij) (by simp [lab, i.2.ne, j.2.ne, hl]) (Fin.snoc z q)
    --> this : ψ (Fin.snoc z q ∘ ⇑(Equiv.swap i.castSucc j.castSucc)) = if lab N up i.castSucc ∈ [] then ψ (Fin.snoc z q) else -ψ (Fin.snoc z q)
    simpa [snoc_swap] using this

theorem pd_fld (k) (x : Config (N + 1)) : pd (unitOf (Fin.last N) k) (fld ω l k) x = ω := by
  unfold fld
  --> ⊢ pd (unitOf (Fin.last N) k) (fun x => ω * (x (Fin.last N)).ofLp k - ![0, 0, l] k * ∑ i, (x i.castSucc).ofLp k) x = ω
  simp (disch := fun_prop) only [pd_sub, pd_const_mul, pd_sum, pd_coordOf]
  --> ⊢ ((ω * if True ∧ True then 1 else 0) - ![0, 0, l] k * ∑ x, if x.castSucc = Fin.last N ∧ True then 1 else 0) = ω
  simp

theorem mol_part {Ψ : Config (N + 1) → ℝ} (hΨ : Test Ψ) (hA : (cav N up nuc ω l).Allowed Ψ) :
    (molecule N up nuc).groundEnergy * ∫ x, Ψ x ^ 2 ≤ ∑ i : Fin N, (∫ x, gradSqOf i.castSucc Ψ x) / 2 +
      ∫ x, (molecule N up nuc).potential (Fin.init x) * Ψ x ^ 2 := by
  let s := Slice.several (Fin.castSucc (n := N)) (Fin.castSucc_injective N)
  have hp (x z) : s.put x z = Fin.snoc z (x (Fin.last N)) :=
    Slice.several_put_eq _ (by simp) fun j => by
      --> x : Config (N + 1);  z : Config N;  j : Fin (N + 1)
      --> ⊢ (∀ (a : Fin N), j ≠ a.castSucc) → Fin.snoc z (x (Fin.last N)) j = x j
      refine Fin.lastCases ?_ (fun a => ?_) j <;> simp
  have h := ((s.lifts_sq hΨ.rapid).const_mul (molecule N up nuc).groundEnergy).le
    ((Slice.Lifts.sum univ fun i _ =>
      (lifts_gradSqOf hΨ (Fin.castSucc_injective N) i (Weight.const 1)).div_const 2).add
      (s.lifts_mean hΨ.rapid (Weight.molecule up nuc))) fun x => by
        --> x : Config (N + 1)
        --> ⊢ (molecule N up nuc).groundEnergy * ∫ (y : Config N), (fun y => Ψ (s.put x y)) y ^ 2 ≤ ∑ a, (∫ (y : Config N), 1 * gradSqOf a (fun y => Ψ (s.put x y)) y) / 2 + ∫ (y : Config N), (molecule N up nuc).potential y * (fun y => Ψ (s.put x y)) y ^ 2
        have := (regular_molecule N up nuc).atLeast _ (s.test hΨ x) (by simp only [hp]; /-> ⊢ (molecule N up nuc).Allowed fun y => Ψ (Fin.snoc y (x (Fin.last N))) -/ exact hA _)
        --> this : (molecule N up nuc).groundEnergy * ∫ (x_1 : Fin N → Space), Ψ (s.put x x_1) ^ 2 ≤ (molecule N up nuc).energy fun y => Ψ (s.put x y)
        rw [energy_eq (Weight.molecule up nuc) (s.test hΨ x).trial] at this
        --> this : … ≤ ∑ i, (∫ (x_1 : Config N), gradSqOf i (fun y => Ψ (s.put x y)) x_1) / (2 * (molecule N up nuc).mass i) + ∫ (x_1 : Fin N → Space), (molecule N up nuc).potential x_1 * Ψ (s.put x x_1) ^ 2
        simpa [molecule] using this
  --> h : (molecule N up nuc).groundEnergy * ∫ (x : Config (N + 1)), Ψ x ^ 2 ≤ ∑ a, (∫ (x : Config (N + 1)), 1 * gradSqOf a.castSucc Ψ x) / 2 + ∫ (x : Config (N + 1)), (molecule N up nuc).potential (s.get x) * Ψ x ^ 2
  simp only [one_mul] at h
  --> h : … ≤ ∑ x, (∫ (x_1 : Config (N + 1)), gradSqOf x.castSucc Ψ x_1) / 2 + …
  exact h

theorem atLeast_cav : AtLeast (cav N up nuc ω l) (molecule N up nuc).groundEnergy := by
  intro Ψ hΨ hA
  --> Ψ : (Fin (N + 1) → Space) → ℝ;  hΨ : Test Ψ;  hA : (cav N up nuc ω l).Allowed Ψ
  --> ⊢ (molecule N up nuc).groundEnergy * ∫ (x : Fin (N + 1) → Space), Ψ x ^ 2 ≤ (cav N up nuc ω l).energy Ψ
  have hs := fun k => (tempered_fld (N := N) (ω := ω) (l := l) k).slow
  --> hs : ∀ (k : Fin 3), Slow (fld ω l k)
  have h1 := mol_part hΨ hA
  --> h1 : (molecule N up nuc).groundEnergy * ∫ (x : Config (N + 1)), Ψ x ^ 2 ≤ ∑ i, (∫ (x : Config (N + 1)), gradSqOf i.castSucc Ψ x) / 2 + ∫ (x : Fin (N + 1) → Space), (molecule N up nuc).potential (Fin.init x) * Ψ x ^ 2
  have h2 := barta (e := unitOf (Fin.last N)) (w := fun _ _ => 1)
    (V := fun x => -2 * ∑ k, (fld ω l k x ^ 2 - ω) / 2) hΨ
    (fun k => (tempered_fld (ω := ω) (l := l) k).weakDeriv _) (fun _ => Weight.const 1) (by fun_prop)
    (.of_forall fun x => ⟨by simp, by simp only [pd_fld, Fin.sum_univ_three]; /-> x : Config (N + 1)  ⊢ -2 * ((fld ω l 0 x ^ 2 - ω) / 2 + (fld ω l 1 x ^ 2 - ω) / 2 + (fld ω l 2 x ^ 2 - ω) / 2) ≤ ω - fld ω l 0 x ^ 2 / 1 + (ω - fld ω l 1 x ^ 2 / 1) + (ω - fld ω l 2 x ^ 2 / 1) -/ linarith⟩)
  --> h2 : ∫ (x : Config (N + 1)), (-2 * ∑ k, (fld ω l k x ^ 2 - ω) / 2) * Ψ x ^ 2 ≤ ∫ (x : Config (N + 1)), ∑ k, 1 * pd (unitOf (Fin.last N) k) Ψ x ^ 2
  simp only [mul_assoc, integral_const_mul, one_mul] at h2
  --> h2 : -2 * ∫ (a : Config (N + 1)), (∑ k, (fld ω l k a ^ 2 - ω) / 2) * Ψ a ^ 2 ≤ ∫ (x : Config (N + 1)), ∑ x_1, pd (unitOf (Fin.last N) x_1) Ψ x ^ 2
  rw [energy_eq weight_cav hΨ.trial, Fin.sum_univ_castSucc]
  --> ⊢ … ≤ ∑ i, (∫ (x : Config (N + 1)), gradSqOf i.castSucc Ψ x) / (2 * (cav N up nuc ω l).mass i.castSucc) + (∫ (x : Config (N + 1)), gradSqOf (Fin.last N) Ψ x) / (2 * (cav N up nuc ω l).mass (Fin.last N)) + ∫ (x : Fin (N + 1) → Space), (cav N up nuc ω l).potential x * Ψ x ^ 2
  simp only [mass_eq, pot_eq, mul_one]
  --> ⊢ … ≤ ∑ x, (∫ (x_1 : Config (N + 1)), gradSqOf x.castSucc Ψ x_1) / 2 + … / 2 + ∫ (x : Fin (N + 1) → Space), ((molecule N up nuc).potential (Fin.init x) + ∑ k, (fld ω l k x ^ 2 - ω) / 2) * Ψ x ^ 2
  rw [Energy.integral_plus weight_init (by fun_prop) hΨ.trial]
  --> ⊢ … ≤ … + ((∫ (x : Config (N + 1)), … * Ψ x ^ 2) + ∫ (x : Config (N + 1)), (∑ k, (fld ω l k x ^ 2 - ω) / 2) * Ψ x ^ 2)
  change _ ≤ ∫ x, gradSqOf (Fin.last N) Ψ x at h2
  --> h2 : … ≤ ∫ (x : Config (N + 1)), gradSqOf (Fin.last N) Ψ x
  linarith

theorem regular_cav : Regular (cav N up nuc ω l) :=
  ⟨weight_cav, by rw [allowed_eq]; exact sector_labels _ _, _, atLeast_cav⟩

theorem lower : (molecule N up nuc).groundEnergy ≤ (cav N up nuc ω l).groundEnergy :=
  regular_cav.le_groundEnergy_iff.2 atLeast_cav

def chi (W : Fin 3 → ℝ) (q : Space) : ℝ := Real.exp (∑ k, -(W k / 2) * q k ^ 2)

variable {W : Fin 3 → ℝ}

@[fun_prop] theorem diff_chi : Differentiable ℝ (chi W) := by unfold chi; /-> ⊢ Differentiable ℝ fun q => Real.exp (∑ k, -(W k / 2) * q.ofLp k ^ 2) -/ fun_prop

theorem trial_chi (hW : ∀ k, 0 < W k) : Trial (chi W) := by
  obtain ⟨k, hk⟩ := Finite.exists_min W
  --> k : Fin 3;  hk : ∀ (x : Fin 3), W k ≤ W x
  refine Trial.exp_of_sq (a := W k / 2) (by fun_prop) (half_pos (hW k)) 0 fun q => ?_
  --> q : Space  ⊢ ∑ k, -(W k / 2) * q.ofLp k ^ 2 ≤ 0 - W k / 2 * ‖q‖ ^ 2
  rw [EuclideanSpace.real_norm_sq_eq, zero_sub, mul_sum, ← sum_neg_distrib]
  --> ⊢ ∑ k, -(W k / 2) * q.ofLp k ^ 2 ≤ ∑ x, -(W k / 2 * q.ofLp x ^ 2)
  exact sum_le_sum fun j _ => by nlinarith [hk j, sq_nonneg (q j)]

theorem pd_chi (k) (q : Space) : pd (unit k) (chi W) q = -W k * q k * chi W q := by
  unfold chi
  --> ⊢ pd (unit k) (fun q => Real.exp (∑ k, -(W k / 2) * q.ofLp k ^ 2)) q = -W k * q.ofLp k * Real.exp (∑ k, -(W k / 2) * q.ofLp k ^ 2)
  simp (disch := fun_prop) only [pd_exp, pd_sum, pd_const_mul, pd_pow, pd_coord]
  --> ⊢ Real.exp (∑ x, -(W x / 2) * q.ofLp x ^ 2) * ∑ x, -(W x / 2) * (↑2 * q.ofLp x ^ (2 - 1) * if x = k then 1 else 0) = -W k * q.ofLp k * Real.exp (∑ x, -(W x / 2) * q.ofLp x ^ 2)
  simp; /-> ⊢ Real.exp (-∑ x, W x / 2 * q.ofLp x ^ 2) * (W k / 2 * (2 * q.ofLp k)) = W k * q.ofLp k * Real.exp (-∑ x, W x / 2 * q.ofLp x ^ 2) -/ ring

theorem chi_moments (hW : ∀ k, 0 < W k) (a b : ℝ) (c : Fin 3 → ℝ) :
    ∫ q : Space, (a + b * q 2 + ∑ k, c k * q k ^ 2) * chi W q ^ 2 =
      (a + ∑ k, c k / (2 * W k)) * ∫ q, chi W q ^ 2 := by
  have ht := trial_chi hW
  --> ht : Trial (chi W)
  have h2 : Trial fun q => chi W q ^ 2 := by fun_prop
  have hd (k q) : pd (unit k) (fun q => chi W q ^ 2) q = (-2 * W k) * (q k * chi W q ^ 2) := by
    rw [pd_pow (diff_chi q), pd_chi]; simp; /-> ⊢ 2 * chi W q * (W k * q.ofLp k * chi W q) = 2 * W k * (q.ofLp k * chi W q ^ 2) -/ ring
  have m1 : ∫ q : Space, q 2 * chi W q ^ 2 = 0 := by
    have := integral_pd h2 (unit 2)
    --> this : ∫ (x : Space), pd (unit 2) (fun q => chi W q ^ 2) x = 0
    simp only [hd, integral_const_mul] at this
    --> this : -2 * W 2 * ∫ (a : Space), a.ofLp 2 * chi W a ^ 2 = 0
    simpa [(hW 2).ne'] using this
  have m2 (k) : ∫ q : Space, q k ^ 2 * chi W q ^ 2 = (∫ q, chi W q ^ 2) / (2 * W k) := by
    have := by_parts (f := fun q : Space => q k) (by fun_prop) h2 (unit k)
    --> this : ∫ (x : Space), x.ofLp k * pd (unit k) (fun q => chi W q ^ 2) x = -∫ (x : Space), pd (unit k) (fun q => q.ofLp k) x * chi W x ^ 2
    have e (q : Space) : q k * (-2 * W k * (q k * chi W q ^ 2)) = (-2 * W k) * (q k ^ 2 * chi W q ^ 2) := by ring
    simp only [hd, pd_coord, if_true, one_mul, e, integral_const_mul] at this
    --> this : -2 * W k * ∫ (a : Space), a.ofLp k ^ 2 * chi W a ^ 2 = -∫ (q : Space), chi W q ^ 2
    have := hW k
    --> this : 0 < W k
    field_simp; /-> ⊢ (∫ (q : Space), q.ofLp k ^ 2 * chi W q ^ 2) * 2 * W k = ∫ (q : Space), chi W q ^ 2 -/ linarith
  simp only [add_mul, sum_mul, mul_assoc]
  --> ⊢ ∫ (q : Space), a * chi W q ^ 2 + b * (q.ofLp 2 * chi W q ^ 2) + ∑ x, c x * (q.ofLp x ^ 2 * chi W q ^ 2) = (a * ∫ (q : Space), chi W q ^ 2) + ∑ i, c i / (2 * W i) * ∫ (q : Space), chi W q ^ 2
  simp (disch := fun_prop) only [integral_add, integral_finsetSum, integral_const_mul, m1, m2]
  --> ⊢ (a * ∫ (a : Space), chi W a ^ 2) + b * 0 + ∑ x, c x * ((∫ (q : Space), chi W q ^ 2) / (2 * W x)) = (a * ∫ (a : Space), chi W a ^ 2) + …
  simp only [Fin.sum_univ_three]; /-> ⊢ … + (c 0 * ((∫ (a : Space), chi W a ^ 2) / (2 * W 0)) + c 1 * ((∫ (a : Space), chi W a ^ 2) / (2 * W 1)) + c 2 * ((∫ (a : Space), chi W a ^ 2) / (2 * W 2))) = (a * ∫ (a : Space), chi W a ^ 2) + (((c 0 / (2 * W 0) * ∫ (a : Space), chi W a ^ 2) + c 1 / (2 * W 1) * ∫ (a : Space), chi W a ^ 2) + c 2 / (2 * W 2) * ∫ (a : Space), chi W a ^ 2) -/ ring

def dress (W : Fin 3 → ℝ) (ψ d : Config N → ℝ) (x : Config (N + 1)) : ℝ :=
  ψ (initL x) * chi W (x (Fin.last N) - d (initL x) • unit 2)

variable {ψ d : Config N → ℝ}

@[simp] theorem initL_snoc (z : Config N) (q : Space) : initL (Fin.snoc z q : Config (N + 1)) = z := by
  ext1 a; /-> a : Fin N  ⊢ initL (Fin.snoc z q) a = z a -/ simp [initL]

theorem pd_dress (hψ : Differentiable ℝ ψ) (hd : Differentiable ℝ d) (v x) : pd v (dress W ψ d) x =
    pd (initL v) ψ (initL x) * chi W (x (Fin.last N) - d (initL x) • unit 2) + ψ (initL x) *
      (pd (v (Fin.last N)) (chi W) (x (Fin.last N) - d (initL x) • unit 2) -
        pd (initL v) d (initL x) * pd (unit 2) (chi W) (x (Fin.last N) - d (initL x) • unit 2)) := by
  have h1 := (hψ _).hasFDerivAt.comp x (initL (N := N)).hasFDerivAt
  --> h1 : HasFDerivAt (ψ ∘ ⇑initL) (fderiv ℝ ψ (initL x) ∘SL initL) x
  have h2 := (hd _).hasFDerivAt.comp x (initL (N := N)).hasFDerivAt
  --> h2 : HasFDerivAt (d ∘ ⇑initL) (fderiv ℝ d (initL x) ∘SL initL) x
  have h3 := (hasFDerivAt_apply (𝕜 := ℝ) (Fin.last N) x).sub (h2.smul_const (unit 2))
  --> h3 : HasFDerivAt ((fun f => f (Fin.last N)) - fun y => (d ∘ ⇑initL) y • unit 2) (ContinuousLinearMap.proj (Fin.last N) - (fderiv ℝ d (initL x) ∘SL initL).smulRight (unit 2)) x
  have h4 := h1.mul ((diff_chi (W := W) _).hasFDerivAt.comp x h3)
  --> h4 : HasFDerivAt (ψ ∘ ⇑initL * chi W ∘ ((fun f => f (Fin.last N)) - fun y => (d ∘ ⇑initL) y • unit 2)) ((ψ ∘ ⇑initL) x • fderiv ℝ (chi W) (((fun f => f (Fin.last N)) - fun y => (d ∘ ⇑initL) y • unit 2) x) ∘SL (ContinuousLinearMap.proj (Fin.last N) - (fderiv ℝ d (initL x) ∘SL initL).smulRight (unit 2)) + (chi W ∘ ((fun f => f (Fin.last N)) - fun y => (d ∘ ⇑initL) y • unit 2)) x • fderiv ℝ ψ (initL x) ∘SL initL) x
  rw [pd_of_hasFDerivAt (f := dress W ψ d) h4]
  --> ⊢ ((ψ ∘ ⇑initL) x • fderiv ℝ (chi W) (((fun f => f (Fin.last N)) - fun y => (d ∘ ⇑initL) y • unit 2) x) ∘SL (ContinuousLinearMap.proj (Fin.last N) - (fderiv ℝ d (initL x) ∘SL initL).smulRight (unit 2)) + (chi W ∘ ((fun f => f (Fin.last N)) - fun y => (d ∘ ⇑initL) y • unit 2)) x • fderiv ℝ ψ (initL x) ∘SL initL) v = …
  simp [pd]; ring

theorem trial_dress (hW : ∀ k, 0 < W k) (hψ : Test ψ) (hd : Tempered d) {C : ℝ}
    (hC : ∀ z, |d z| ≤ C * (1 + ‖z‖)) : Trial (dress W ψ d) := by
  have h0 : 0 ≤ C := by simpa using (abs_nonneg _).trans (hC 0)
  refine (hψ.trial.tensor (trial_chi hW)).comp
    (A := fun x : Config (N + 1) => (initL x, x (Fin.last N) - d (initL x) • unit 2))
    ⟨by fun_prop, C + 1, fun x => ?_⟩
  --> x : Config (N + 1)  ⊢ ‖x‖ ≤ (C + 1) * (1 + ‖(initL x, x (Fin.last N) - d (initL x) • unit 2)‖)
  set p := (initL x, x (Fin.last N) - d (initL x) • unit 2)
  --> ⊢ ‖x‖ ≤ (C + 1) * (1 + ‖p‖)
  have h1 : ‖initL x‖ ≤ ‖p‖ := norm_fst_le p
  have h2 : ‖x (Fin.last N) - d (initL x) • unit 2‖ ≤ ‖p‖ := norm_snd_le p
  refine (pi_norm_le_iff_of_nonneg (by positivity)).2 (Fin.lastCases ?_ fun a => ?_)
  --> ⊢ ‖x (Fin.last N)‖ ≤ (C + 1) * (1 + ‖p‖)
  · have := norm_sub_norm_le (x (Fin.last N)) (d (initL x) • unit 2)
    --> this : ‖x (Fin.last N)‖ - ‖d (initL x) • unit 2‖ ≤ ‖x (Fin.last N) - d (initL x) • unit 2‖
    have e : ‖d (initL x) • unit 2‖ = |d (initL x)| := by simp [norm_smul, unit]
    nlinarith [hC (initL x)]
  --> a : Fin N  ⊢ ‖x a.castSucc‖ ≤ (C + 1) * (1 + ‖p‖)
  · have : ‖x a.castSucc‖ ≤ ‖initL x‖ := norm_le_pi_norm (initL x) a
    nlinarith [norm_nonneg p]

theorem integral_shift {G : Config (N + 1) → ℝ} (hG : Integrable G) (d : Config N → ℝ) :
    ∫ x, G x = ∫ z, ∫ q, G (Fin.snoc z (q + d z • unit 2)) := by
  rw [integral_insertNth hG (Fin.last N)]
  --> ⊢ ∫ (z : Config N) (y : Space), G ((Fin.last N).insertNth y z) = …
  congr 1; ext z
  --> z : Config N
  --> ⊢ ∫ (y : Space), G ((Fin.last N).insertNth y z) = ∫ (q : Space), G (Fin.snoc z (q + d z • unit 2))
  rw [integral_add_right_eq_self fun q => G (Fin.snoc z q)]
  --> ⊢ ∫ (y : Space), G ((Fin.last N).insertNth y z) = ∫ (x : Space), G (Fin.snoc z x) ∂volume
  simp

/-- What the light costs, if the oscillator of frequency `Ω` follows `d`. -/
def cost (ω l Ω : ℝ) (d : Config N → ℝ) (z : Config N) : ℝ :=
  (Ω + ω ^ 2 / Ω) / 4 - ω / 2 + Ω / 4 * ∑ i, gradSqOf i d z + (ω * d z - l * Xz z) ^ 2 / 2

theorem upper {Ω : ℝ} (hω : 0 < ω) (hΩ : 0 < Ω) (hψ : (molecule N up nuc).IsState ψ) (hd : Tempered d)
    (hd' : Differentiable ℝ d) {C : ℝ} (hC : ∀ z, |d z| ≤ C * (1 + ‖z‖))
    (hs : ∀ (σ : Equiv.Perm (Fin N)) z, d (z ∘ σ) = d z) :
    (cav N up nuc ω l).groundEnergy ≤ (molecule N up nuc).energy ψ + ∫ z, cost ω l Ω d z * ψ z ^ 2 := by
  have hT := Energy.test hψ
  --> hT : Test ψ
  have hψ' : Differentiable ℝ ψ := hT.smooth.differentiable (by simp)
  set W : Fin 3 → ℝ := ![ω, ω, Ω] with hWd
  have hW : ∀ k, 0 < W k := fun k => by fin_cases k <;> assumption
  have ht := trial_dress hW hT hd hC
  --> ht : Trial (dress W ψ d)
  have hc := trial_chi hW
  --> hc : Trial (chi W)
  have pos : 0 < ∫ q, chi W q ^ 2 := by
    have hi : Integrable fun q => chi W q ^ 2 := by fun_prop
    simp only [chi, ← Real.exp_nat_mul] at hi ⊢
    --> hi : Integrable (fun q => Real.exp (↑2 * ∑ x, -(W x / 2) * q.ofLp x ^ 2)) volume
    --> ⊢ 0 < ∫ (q : Space), Real.exp (↑2 * ∑ x, -(W x / 2) * q.ofLp x ^ 2)
    exact integral_exp_pos hi
  have nrm : ∫ x, dress W ψ d x ^ 2 = ∫ q, chi W q ^ 2 := by
    rw [integral_shift (by fun_prop) d]
    --> ⊢ ∫ (z : Fin N → Space) (q : Space), dress W ψ d (Fin.snoc z (q + d z • unit 2)) ^ 2 = ∫ (q : Space), chi W q ^ 2
    simp [dress, mul_pow, integral_const_mul, integral_mul_const, hψ.2.2.2]
  have adm : Admits (cav N up nuc ω l).Allowed (dress W ψ d) := by
    refine Smoothable.admits (by rw [allowed_eq]; exact smoothable_labels _ _) ht ?_
    --> ⊢ (cav N up nuc ω l).Allowed (dress W ψ d)
    intro q i j hij hl z
    --> q : Space;  i j : Fin N;  hij : i ≠ j;  hl : ↑i < up ↔ ↑j < up;  z : Fin N → Space
    --> ⊢ (fun x => dress W ψ d (Fin.snoc x q)) (z ∘ ⇑(Equiv.swap i j)) = -(fun x => dress W ψ d (Fin.snoc x q)) z
    simp [dress, hs, hψ.2.2.1 i j hij hl z]
  refine regular_cav.groundEnergy_le adm (by rwa [nrm]) (le_of_eq ?_)
  --> ⊢ (cav N up nuc ω l).energy (dress W ψ d) = ((molecule N up nuc).energy ψ + …) * ∫ (x : Config (N + 1)), dress W ψ d x ^ 2
  have hwc := weight_cav (N := N) (up := up) (nuc := nuc) (ω := ω) (l := l)
  --> hwc : Weight (cav N up nuc ω l).potential
  have hcs : Slow (cost ω l Ω d) := by unfold cost Xz; /-> ⊢ Slow fun z => (Ω + ω ^ 2 / Ω) / 4 - ω / 2 + Ω / 4 * ∑ i, gradSqOf i d z + (ω * d z - l * ∑ i, (z i).ofLp 2) ^ 2 / 2 -/ fun_prop
  have hTr := hT.trial
  --> hTr : Trial ψ
  rw [nrm, Particles.energy, Particles.energy, integral_shift (by fun_prop) d,
    ← integral_add (by fun_prop) (Energy.integrable hcs.weight hTr), ← integral_mul_const]
  --> ⊢ ∫ (z : Fin N → Space) (q : Space), kinetic (cav N up nuc ω l).mass (dress W ψ d) (Fin.snoc z (q + d z • unit 2)) + (cav N up nuc ω l).potential (Fin.snoc z (q + d z • unit 2)) * dress W ψ d (Fin.snoc z (q + d z • unit 2)) ^ 2 = ∫ (a : Config N), (kinetic (molecule N up nuc).mass ψ a + (molecule N up nuc).potential a * ψ a ^ 2 + cost ω l Ω d a * ψ a ^ 2) * ∫ (q : Space), chi W q ^ 2
  congr 1; ext z
  --> z : Fin N → Space
  --> ⊢ ∫ (q : Space), … = (kinetic (molecule N up nuc).mass ψ z + (molecule N up nuc).potential z * ψ z ^ 2 + cost ω l Ω d z * ψ z ^ 2) * ∫ (q : Space), chi W q ^ 2
  have i1 (i : Fin N) (k) : initL (unitOf i.castSucc k) = unitOf i k := by
    ext1 a; /-> a : Fin N  ⊢ initL (unitOf i.castSucc k) a = unitOf i k a -/ simp [initL, unitOf, Pi.single_apply]
  have i2 (k) : initL (unitOf (Fin.last N) k) = 0 := by ext1 a; /-> a : Fin N  ⊢ initL (unitOf (Fin.last N) k) a = 0 a -/ simp [initL, unitOf]
  have i3 (i : Fin N) (k) : unitOf i.castSucc k (Fin.last N) = 0 := by simp [unitOf]
  have i4 (k) : unitOf (Fin.last N) k (Fin.last N) = unit k := by simp [unitOf]
  have z1 (f : Config N → ℝ) (x) : pd 0 f x = 0 := by simp [pd]
  have z2 (f : Space → ℝ) (x) : pd 0 f x = 0 := by simp [pd]
  have key := chi_moments hW
    (kinetic (molecule N up nuc).mass ψ z + ((molecule N up nuc).potential z - 3 * ω / 2 +
      (ω * d z - l * Xz z) ^ 2 / 2) * ψ z ^ 2)
    (Ω * ψ z * (∑ i, ∑ k, pd (unitOf i k) ψ z * pd (unitOf i k) d z) + ω * (ω * d z - l * Xz z) * ψ z ^ 2)
    ![ω ^ 2 * ψ z ^ 2, ω ^ 2 * ψ z ^ 2, (ω ^ 2 + Ω ^ 2 + Ω ^ 2 * ∑ i, gradSqOf i d z) / 2 * ψ z ^ 2]
  refine Eq.trans ?_ (key.trans ?_)
  --> ⊢ … = ∫ (q : Space), (… + ((molecule N up nuc).potential z - 3 * ω / 2 + (ω * d z - l * Xz z) ^ 2 / 2) * ψ z ^ 2 + (Ω * ψ z * ∑ i, ∑ k, pd (unitOf i k) ψ z * pd (unitOf i k) d z + ω * (ω * d z - l * Xz z) * ψ z ^ 2) * q.ofLp 2 + ∑ k, ![ω ^ 2 * ψ z ^ 2, ω ^ 2 * ψ z ^ 2, (ω ^ 2 + Ω ^ 2 + Ω ^ 2 * ∑ i, gradSqOf i d z) / 2 * ψ z ^ 2] k * q.ofLp k ^ 2) * chi W q ^ 2
  · congr 1; ext q
    --> q : Space  ⊢ (long)
    have e : ∑ i, ∑ k, (pd (unitOf i k) ψ z * chi W q + ψ z * (0 - pd (unitOf i k) d z *
        (-W 2 * q 2 * chi W q))) ^ 2 / (2 * 1) = chi W q ^ 2 * (kinetic (molecule N up nuc).mass ψ z +
        Ω * ψ z * q 2 * (∑ i, ∑ k, pd (unitOf i k) ψ z * pd (unitOf i k) d z) +
        (Ω * ψ z * q 2) ^ 2 / 2 * ∑ i, gradSqOf i d z) := by
      simp only [kinetic, gradSqOf, mul_sum, ← sum_add_distrib]
      --> ⊢ ∑ x, ∑ x_1, (pd (unitOf x x_1) ψ z * chi W q + ψ z * (0 - pd (unitOf x x_1) d z * (-W 2 * q.ofLp 2 * chi W q))) ^ 2 / (2 * 1) = ∑ x, ∑ i, chi W q ^ 2 * ((fderiv ℝ ψ z) (Pi.single x (EuclideanSpace.single i 1)) ^ 2 / (2 * (molecule N up nuc).mass x) + Ω * ψ z * q.ofLp 2 * (pd (unitOf x i) ψ z * pd (unitOf x i) d z) + (Ω * ψ z * q.ofLp 2) ^ 2 / 2 * pd (unitOf x i) d z ^ 2)
      refine sum_congr rfl fun i _ => sum_congr rfl fun k _ => ?_
      --> i : Fin N;  x✝¹ : i ∈ univ;  k : Fin 3;  x✝ : k ∈ univ
      --> ⊢ (pd (unitOf i k) ψ z * chi W q + ψ z * (0 - pd (unitOf i k) d z * (-W 2 * q.ofLp 2 * chi W q))) ^ 2 / (2 * 1) = chi W q ^ 2 * ((fderiv ℝ ψ z) (Pi.single i (EuclideanSpace.single k 1)) ^ 2 / (2 * (molecule N up nuc).mass i) + Ω * ψ z * q.ofLp 2 * (pd (unitOf i k) ψ z * pd (unitOf i k) d z) + (Ω * ψ z * q.ofLp 2) ^ 2 / 2 * pd (unitOf i k) d z ^ 2)
      simp [molecule, hWd, pd, unitOf, unit]; ring
    rw [kinetic_eq, Fin.sum_univ_castSucc]
    --> ⊢ ∑ i, gradSqOf i.castSucc (dress W ψ d) (Fin.snoc z (q + d z • unit 2)) / (2 * (cav N up nuc ω l).mass i.castSucc) + gradSqOf (Fin.last N) (dress W ψ d) (Fin.snoc z (q + d z • unit 2)) / (2 * (cav N up nuc ω l).mass (Fin.last N)) + … = …
    conv_lhs => simp only [gradSqOf, sum_div]
    --> ⊢ ∑ i, ∑ i_1, pd (unitOf i.castSucc i_1) (dress W ψ d) (Fin.snoc z (q + d z • unit 2)) ^ 2 / … + ∑ i, pd (unitOf (Fin.last N) i) (dress W ψ d) (Fin.snoc z (q + d z • unit 2)) ^ 2 / … + … = …
    simp only [pd_dress hψ' hd', mass_eq, pot_eq, i1, i2, i3, i4, z1, z2, initL_snoc, Fin.snoc_last,
      add_sub_cancel_right, pd_chi, Fin.init_snoc]
    --> ⊢ ∑ x, ∑ x_1, (pd (unitOf x x_1) ψ z * chi W q + ψ z * (0 - pd (unitOf x x_1) d z * (-W 2 * q.ofLp 2 * chi W q))) ^ 2 / (2 * 1) + ∑ x, (0 * chi W q + ψ z * (-W x * q.ofLp x * chi W q - 0 * (-W 2 * q.ofLp 2 * chi W q))) ^ 2 / (2 * 1) + ((molecule N up nuc).potential z + ∑ k, (fld ω l k (Fin.snoc z (q + d z • unit 2)) ^ 2 - ω) / 2) * … = (… + ∑ x, … x * q.ofLp x ^ 2) * chi W q ^ 2
    rw [e]
    generalize (∑ i, ∑ k, pd (unitOf i k) ψ z * pd (unitOf i k) d z) = u
    --> u : ℝ  ⊢ (long)
    simp [dress, fld, Fin.sum_univ_three, Xz, unit, hWd]
    ring
  --> ⊢ (… + ((molecule N up nuc).potential z - 3 * ω / 2 + (ω * d z - l * Xz z) ^ 2 / 2) * ψ z ^ 2 + ∑ k, ![ω ^ 2 * ψ z ^ 2, ω ^ 2 * ψ z ^ 2, (ω ^ 2 + Ω ^ 2 + Ω ^ 2 * ∑ i, gradSqOf i d z) / 2 * ψ z ^ 2] k / (2 * W k)) * ∫ (q : Space), chi W q ^ 2 = (kinetic (molecule N up nuc).mass ψ z + … + cost ω l Ω d z * ψ z ^ 2) * ∫ (q : Space), chi W q ^ 2
  · congr 1
    --> ⊢ … + … = … + cost ω l Ω d z * ψ z ^ 2
    simp [cost, Fin.sum_univ_three, hWd]
    --> ⊢ … + (ω ^ 2 * ψ z ^ 2 / (2 * ω) + ω ^ 2 * ψ z ^ 2 / (2 * ω) + … / (2 * Ω)) = … + ((Ω + ω ^ 2 / Ω) / 4 - ω / 2 + Ω / 4 * ∑ i, gradSqOf i d z + (ω * d z - l * Xz z) ^ 2 / 2) * ψ z ^ 2
    field_simp; /-> ⊢ (2 * (… * 2 + ((molecule N up nuc).potential z * 2 - 3 * ω + (ω * d z - l * Xz z) ^ 2) * ψ z ^ 2) * Ω + ψ z ^ 2 * (ω * 2 * (1 + 1) * Ω + …)) * 4 = 2 * (2 * Ω * (… + …) * 4 + ψ z ^ 2 * (2 * (Ω ^ 2 + ω ^ 2) - ω * Ω * 4 + 2 * Ω ^ 2 * ∑ i, gradSqOf i d z + (ω * d z - l * Xz z) ^ 2 * Ω * 4)) -/ ring

end Cav
end
end

-- Module Ims
section
/-! Localising a near ground state in one collective variable. -/
noncomputable section
open QM Finset
namespace Cav

variable {N up : ℕ} {nuc : List (ℝ × Space)} {V W h : Config N → ℝ} {f : Space → ℝ}

/-- The mean of `V` is at most 0 in the ground state. -/
def Good (N up : ℕ) (nuc : List (ℝ × Space)) (V : Config N → ℝ) : Prop := Slow V ∧ ∃ K : ℝ,
  ∀ ψ, Test ψ → Pauli up ψ → ∫ x, V x * ψ x ^ 2 ≤
    K * ((molecule N up nuc).energy ψ - (molecule N up nuc).groundEnergy * ∫ x, ψ x ^ 2)

theorem Good.sum {V : ℕ → Config N → ℝ} {n : ℕ} (h : ∀ j < n, Good N up nuc (V j)) :
    Good N up nuc fun x => ∑ j ∈ range n, V j x := by
  induction n with
  --> h : ∀ j < 0, Good N up nuc (V j)  ⊢ Good N up nuc fun x => ∑ j ∈ range 0, V j x
  | zero => exact ⟨by simpa using Slow.const 0, 0, by simp⟩
  | succ n ih =>
    --> ih : (∀ j < n, Good N up nuc (V j)) → Good N up nuc fun x => ∑ j ∈ range n, V j x
    --> h : ∀ j < n + 1, Good N up nuc (V j)  ⊢ Good N up nuc fun x => ∑ j ∈ range (n + 1), V j x
    obtain ⟨s1, K1, h1⟩ := ih fun j hj => h j (by omega)
    --> s1 : Slow fun x => ∑ j ∈ range n, V j x;  K1 : ℝ
    --> h1 : ∀ (ψ : (Fin N → Space) → ℝ), Test ψ → Pauli up ψ → ∫ (x : Config N), (fun x => ∑ j ∈ range n, V j x) x * ψ x ^ 2 ≤ K1 * ((molecule N up nuc).energy ψ - (molecule N up nuc).groundEnergy * ∫ (x : Fin N → Space), ψ x ^ 2)
    obtain ⟨s2, K2, h2⟩ := h n (by omega)
    --> s2 : Slow (V n);  K2 : ℝ
    --> h2 : ∀ (ψ : (Fin N → Space) → ℝ), Test ψ → Pauli up ψ → ∫ (x : Config N), V n x * ψ x ^ 2 ≤ K2 * ((molecule N up nuc).energy ψ - (molecule N up nuc).groundEnergy * ∫ (x : Fin N → Space), ψ x ^ 2)
    simp only [sum_range_succ]
    --> ⊢ Good N up nuc fun x => ∑ j ∈ range n, V j x + V n x
    refine ⟨s1.add s2, K1 + K2, fun ψ hψ hP => ?_⟩
    --> ψ : (Fin N → Space) → ℝ;  hψ : Test ψ;  hP : Pauli up ψ
    --> ⊢ ∫ (x : Config N), (fun x => ∑ j ∈ range n, V j x + V n x) x * ψ x ^ 2 ≤ (K1 + K2) * ((molecule N up nuc).energy ψ - (molecule N up nuc).groundEnergy * ∫ (x : Fin N → Space), ψ x ^ 2)
    rw [Energy.integral_plus s1.weight s2.weight hψ.trial]
    --> ⊢ (∫ (x : Config N), (∑ j ∈ range n, V j x) * ψ x ^ 2) + ∫ (x : Config N), V n x * ψ x ^ 2 ≤ …
    linarith [h1 ψ hψ hP, h2 ψ hψ hP]

theorem good_local (hV : Slow V) (hh : Tempered h) (hd : Differentiable ℝ h) {B E : ℝ} (hB : ∀ x, h x ^ 2 ≤ B)
    (hs : ∀ (σ : Equiv.Perm (Fin N)) z, h (z ∘ σ) = h z) (hE : (molecule N up nuc).groundEnergy ≤ E)
    (hT : ∀ ψ, Test ψ → Pauli up ψ → ∫ x, (E + V x) * ψ x ^ 2 ≤ (molecule N up nuc).energy ψ)
    (hc : ContDiff ℝ (⊤ : ℕ∞) h) :
    Good N up nuc fun x => h x ^ 2 * V x - 0.5001 * ∑ i, gradSqOf i h x := by
  have B0 : 0 ≤ B := (sq_nonneg _).trans (hB 0)
  obtain ⟨s, s0, s1⟩ : ∃ s : ℝ, 0 < s ∧ ∀ x, (s * h x) ^ 2 ≤ 0.0001 := by
    refine ⟨0.01 / (B + 1), by positivity, fun x => ?_⟩
    --> x : Config N  ⊢ (1e-2 / (B + 1) * h x) ^ 2 ≤ 1e-4
    rw [div_mul_eq_mul_div, div_pow, div_le_iff₀ (by positivity)]
    --> ⊢ (1e-2 * h x) ^ 2 ≤ 1e-4 * (B + 1) ^ 2
    nlinarith [hB x]
  refine ⟨by fun_prop, 1 / s ^ 2, fun ψ hψ hP => ?_⟩
  --> ψ : (Fin N → Space) → ℝ;  hψ : Test ψ;  hP : Pauli up ψ
  --> ⊢ ∫ (x : Config N), (fun x => …) x * ψ x ^ 2 ≤ 1 / s ^ 2 * ((molecule N up nuc).energy ψ - (molecule N up nuc).groundEnergy * ∫ (x : Fin N → Space), ψ x ^ 2)
  have R := regular_molecule N up nuc
  --> R : Regular (molecule N up nuc)
  have t1 : Tempered fun x => s * h x := by fun_prop
  have t2 : Tempered fun x => √(1 - (s * h x) ^ 2) :=
    Tempered.sqrt (a := 1 / 2) (by fun_prop) (by norm_num) fun x => by linarith [s1 x]
  have sq (x) : √(1 - (s * h x) ^ 2) ^ 2 = 1 - (s * h x) ^ 2 := Real.sq_sqrt (by linarith [s1 x])
  have I := ims_energy (S := molecule N up nuc) R.weight univ
    (χ := ![fun x => s * h x, fun x => √(1 - (s * h x) ^ 2)])
    (fun a _ => by fin_cases a <;> assumption) (fun x => by simp [sq]) hψ.trial
  --> I : (∑ a, (molecule N up nuc).energy fun x => ![fun x => s * h x, fun x => √(1 - (s * h x) ^ 2)] a x * ψ x) = ((molecule N up nuc).perturb fun x => ∑ a, kinetic (molecule N up nuc).mass (![fun x => s * h x, fun x => √(1 - (s * h x) ^ 2)] a) x).energy ψ
  simp only [Fin.sum_univ_two, Matrix.cons_val_zero, Matrix.cons_val_one, kinetic_eq] at I
  --> I : (((molecule N up nuc).energy fun x => s * h x * ψ x) + (molecule N up nuc).energy fun x => √(1 - (s * h x) ^ 2) * ψ x) = ((molecule N up nuc).perturb fun x => ∑ i, gradSqOf i (fun x => s * h x) x / (2 * (molecule N up nuc).mass i) + ∑ i, gradSqOf i (fun x => √(1 - (s * h x) ^ 2)) x / (2 * (molecule N up nuc).mass i)).energy ψ
  have w1 : Weight fun x => ∑ i, gradSqOf i (fun x => s * h x) x / (2 * (molecule N up nuc).mass i) +
      ∑ i, gradSqOf i (fun x => √(1 - (s * h x) ^ 2)) x / (2 * (molecule N up nuc).mass i) :=
    ((Slow.sum _ fun i _ => (Slow.gradSqOf t1 i).div_const _).add
      (Slow.sum _ fun i _ => (Slow.gradSqOf t2 i).div_const _)).weight
  rw [energy_perturb R.weight w1 hψ.trial, mean] at I
  --> I : … = (molecule N up nuc).energy ψ + ∫ (x : Fin N → Space), (… + …) * ψ x ^ 2
  have sg : Slow fun x => ∑ i, gradSqOf i h x := by fun_prop
  have L := Energy.integral_le w1 (sg.const_mul (s ^ 2 * 0.5001)).weight (fun x => by
    --> x : Config N
    --> ⊢ ∑ i, gradSqOf i (fun x => s * h x) x / (2 * (molecule N up nuc).mass i) + ∑ i, gradSqOf i (fun x => √(1 - (s * h x) ^ 2)) x / (2 * (molecule N up nuc).mass i) ≤ s ^ 2 * 0.5001 * ∑ i, gradSqOf i h x
    simp only [gradSqOf, sum_div, mul_sum, ← sum_add_distrib]
    --> ⊢ ∑ x_1, ∑ x_2, (pd (unitOf x_1 x_2) (fun x => s * h x) x ^ 2 / (2 * (molecule N up nuc).mass x_1) + pd (unitOf x_1 x_2) (fun x => √(1 - (s * h x) ^ 2)) x ^ 2 / (2 * (molecule N up nuc).mass x_1)) ≤ ∑ x_1, ∑ i, s ^ 2 * 0.5001 * pd (unitOf x_1 i) h x ^ 2
    refine sum_le_sum fun i _ => sum_le_sum fun k _ => ?_
    --> i : Fin N;  x✝¹ : i ∈ univ;  k : Fin 3;  x✝ : k ∈ univ
    --> ⊢ pd (unitOf i k) (fun x => s * h x) x ^ 2 / (2 * (molecule N up nuc).mass i) + pd (unitOf i k) (fun x => √(1 - (s * h x) ^ 2)) x ^ 2 / (2 * (molecule N up nuc).mass i) ≤ s ^ 2 * 0.5001 * pd (unitOf i k) h x ^ 2
    have p : 0 < 1 - (s * h x) ^ 2 := by linarith [s1 x]
    rw [pd_comp (f := fun x => 1 - (s * h x) ^ 2) (Real.hasDerivAt_sqrt p.ne') (by fun_prop)]
    --> ⊢ … + (1 / (2 * √(1 - (s * h x) ^ 2)) * pd (unitOf i k) (fun x => 1 - (s * h x) ^ 2) x) ^ 2 / (2 * (molecule N up nuc).mass i) ≤ …
    simp (disch := fun_prop) only [pd_sub, pd_const, pd_pow, pd_const_mul, molecule]
    --> ⊢ (s * pd (unitOf i k) h x) ^ 2 / (2 * 1) + (1 / (2 * √(1 - (s * h x) ^ 2)) * (0 - ↑2 * (s * h x) ^ (2 - 1) * (s * pd (unitOf i k) h x))) ^ 2 / (2 * 1) ≤ …
    rw [mul_pow (1 / _), div_pow, mul_pow 2, sq]
    --> ⊢ … + 1 ^ 2 / (2 ^ 2 * (1 - (s * h x) ^ 2)) * … ^ 2 / (2 * 1) ≤ …
    have := s1 x
    --> this : (s * h x) ^ 2 ≤ 1e-4
    generalize s * h x = y at *
    --> y : ℝ;  p : 0 < 1 - y ^ 2;  this : y ^ 2 ≤ 1e-4
    --> ⊢ … + 1 ^ 2 / (2 ^ 2 * (1 - y ^ 2)) * (0 - ↑2 * y ^ (2 - 1) * (s * pd (unitOf i k) h x)) ^ 2 / (2 * 1) ≤ …
    have e : 1 ^ 2 / (2 ^ 2 * (1 - y ^ 2)) * (0 - ((2 : ℕ) : ℝ) * y ^ (2 - 1) * (s * pd (unitOf i k) h x)) ^ 2 =
        y ^ 2 / (1 - y ^ 2) * (s * pd (unitOf i k) h x) ^ 2 := by norm_num; field_simp; /-> ⊢ y ^ 2 * 2 ^ 2 * pd (unitOf i k) h x ^ 2 = y ^ 2 * 4 * pd (unitOf i k) h x ^ 2 -/ ring
    have : y ^ 2 / (1 - y ^ 2) ≤ 0.0002 := by rw [div_le_iff₀ p]; /-> ⊢ y ^ 2 ≤ 2e-4 * (1 - y ^ 2) -/ linarith
    rw [e]
    --> ⊢ … + y ^ 2 / (1 - y ^ 2) * (s * pd (unitOf i k) h x) ^ 2 / (2 * 1) ≤ …
    nlinarith [sq_nonneg (s * pd (unitOf i k) h x)]) hψ.trial
  --> L : ∫ (x : Config N), (∑ i, gradSqOf i (fun x => s * h x) x / (2 * (molecule N up nuc).mass i) + ∑ i, gradSqOf i (fun x => √(1 - (s * h x) ^ 2)) x / (2 * (molecule N up nuc).mass i)) * ψ x ^ 2 ≤ ∫ (x : Config N), (s ^ 2 * 0.5001 * ∑ i, gradSqOf i h x) * ψ x ^ 2
  have hr := hψ.trial
  --> hr : Trial ψ
  have a2 := R.atLeast.admits R.weight (φ := fun x => √(1 - (s * h x) ^ 2) * ψ x)
    ((smoothable_pauli up).admits (by exact hr.tempered_mul t2)
      fun i j hij hl x => by simp [hs, hP i j hij hl x])
  --> a2 : (molecule N up nuc).groundEnergy * ∫ (x : Config N), (√(1 - (s * h x) ^ 2) * ψ x) ^ 2 ≤ (molecule N up nuc).energy fun x => √(1 - (s * h x) ^ 2) * ψ x
  have a1 := hT (fun x => s * h x * ψ x) ⟨(contDiff_const.mul hc).mul hψ.smooth, hψ.compact.mul_left⟩
    fun i j hij hl x => by simp [hs, hP i j hij hl x]
  --> a1 : ∫ (x : Config N), (E + V x) * (s * h x * ψ x) ^ 2 ≤ (molecule N up nuc).energy fun x => s * h x * ψ x
  have e1 (x) : (E + V x) * (s * h x * ψ x) ^ 2 =
      s ^ 2 * E * (h x ^ 2 * ψ x ^ 2) + s ^ 2 * (h x ^ 2 * V x * ψ x ^ 2) := by ring
  have e2 (x) : (√(1 - (s * h x) ^ 2) * ψ x) ^ 2 = ψ x ^ 2 - s ^ 2 * (h x ^ 2 * ψ x ^ 2) := by
    rw [mul_pow _ (ψ x), sq]; /-> ⊢ (1 - (s * h x) ^ 2) * ψ x ^ 2 = ψ x ^ 2 - s ^ 2 * (h x ^ 2 * ψ x ^ 2) -/ ring
  have hsl := hh.slow
  --> hsl : Slow h
  simp only [e1] at a1
  --> a1 : ∫ (x : Config N), s ^ 2 * E * (h x ^ 2 * ψ x ^ 2) + s ^ 2 * (h x ^ 2 * V x * ψ x ^ 2) ≤ …
  simp only [e2] at a2
  --> a2 : (molecule N up nuc).groundEnergy * ∫ (x : Config N), ψ x ^ 2 - s ^ 2 * (h x ^ 2 * ψ x ^ 2) ≤ …
  rw [integral_add (by fun_prop) (by fun_prop), integral_const_mul, integral_const_mul] at a1
  --> a1 : (s ^ 2 * E * ∫ (a : Config N), h a ^ 2 * ψ a ^ 2) + s ^ 2 * ∫ (a : Config N), h a ^ 2 * V a * ψ a ^ 2 ≤ …
  rw [integral_sub (by fun_prop) (by fun_prop), integral_const_mul] at a2
  --> a2 : (molecule N up nuc).groundEnergy * ((∫ (a : Config N), ψ a ^ 2) - s ^ 2 * ∫ (a : Config N), h a ^ 2 * ψ a ^ 2) ≤ …
  simp only [sub_mul]
  --> ⊢ ∫ (x : Config N), h x ^ 2 * V x * ψ x ^ 2 - (0.5001 * ∑ i, gradSqOf i h x) * ψ x ^ 2 ≤ …
  rw [integral_sub (by fun_prop) (by fun_prop)]
  --> ⊢ (∫ (a : Config N), h a ^ 2 * V a * ψ a ^ 2) - ∫ (a : Config N), (0.5001 * ∑ i, gradSqOf i h a) * ψ a ^ 2 ≤ …
  simp only [mul_assoc _ (∑ i, gradSqOf i h _), integral_const_mul] at L ⊢
  --> L : … ≤ s ^ 2 * 0.5001 * ∫ (a : Config N), (∑ i, gradSqOf i h a) * ψ a ^ 2
  --> ⊢ … - 0.5001 * ∫ (a : Config N), (∑ i, gradSqOf i h a) * ψ a ^ 2 ≤ …
  have p : 0 ≤ s ^ 2 * ∫ x, h x ^ 2 * ψ x ^ 2 := by positivity
  rw [one_div, le_inv_mul_iff₀ (by positivity)]
  --> ⊢ s ^ 2 * (… - …) ≤ (molecule N up nuc).energy ψ - …
  nlinarith [mul_le_mul_of_nonneg_left hE p]

def tot (f : Space → ℝ) (x : Config N) : ℝ := ∑ i, f (x i)

/-- The potential that tilts the molecule. -/
def tiltV (f : Space → ℝ) (e p r : ℝ) (y : Space) : ℝ := e * f y - 2 * p * pd (unit 2) f y + r * gradSq f y

def Tilt (N up : ℕ) (nuc : List (ℝ × Space)) (L : ℝ) (v : Space → ℝ) : Prop :=
  ∀ ψ : Config N → ℝ, Test ψ → Pauli up ψ → ∫ x, (L + tot v x) * ψ x ^ 2 ≤ (molecule N up nuc).energy ψ

def mirror : Space ≃ₗᵢ[ℝ] Space :=
  LinearIsometryEquiv.piLpCongrRight 2 ![.refl ℝ ℝ, .refl ℝ ℝ, .neg ℝ]

@[simp] theorem mirror0 (y : Space) : mirror y 0 = y 0 := rfl
@[simp] theorem mirror1 (y : Space) : mirror y 1 = y 1 := rfl
@[simp] theorem mirror2 (y : Space) : mirror y 2 = -y 2 := rfl
@[simp] theorem mirror_mirror (y : Space) : mirror (mirror y) = y := by ext k; fin_cases k <;> simp

theorem pot_mirror (x : Config N) :
    (molecule N up nuclei).potential (fun i => mirror (x i)) = (molecule N up nuclei).potential x := by
  have e (y : Space) (a b c : ℝ) : ‖mirror y - !₂[a, b, c]‖ = ‖y - !₂[a, b, -c]‖ := by
    rw [← mirror.norm_map]; congr 1; ext k; /-> k : Fin 3  ⊢ (mirror (mirror y - !₂[a, b, c])).ofLp k = (y - !₂[a, b, -c]).ofLp k -/ fin_cases k <;> simp
  simp only [molecule, coulomb, ← map_sub, LinearIsometryEquiv.norm_map]
  --> ⊢ ∑ x_1, (∑ x_2 < x_1, 1 / ‖x x_1 - x x_2‖ - (List.map (fun n => n.1 / ‖mirror (x x_1) - n.2‖) nuclei).sum) + nuclearRepulsion nuclei = ∑ i, (∑ j < i, 1 / ‖x i - x j‖ - (List.map (fun n => n.1 / ‖x i - n.2‖) nuclei).sum) + nuclearRepulsion nuclei
  congr 2; ext i; congr 1
  --> i : Fin N  ⊢ (List.map (fun n => n.1 / ‖mirror (x i) - n.2‖) nuclei).sum = …
  simp only [nuclei, List.map, List.sum_cons, List.sum_nil, e, neg_zero, neg_neg]
  abel

theorem Tilt.reflect {L e p r : ℝ} (hf : ∀ y, f (mirror y) = -f y) (h : Tilt N up nuclei L (tiltV f e p r)) :
    Tilt N up nuclei L (tiltV f (-e) p r) := by
  intro ψ hψ hP
  --> ψ : Config N → ℝ;  hψ : Test ψ;  hP : Pauli up ψ
  --> ⊢ ∫ (x : Config N), (L + tot (tiltV f (-e) p r) x) * ψ x ^ 2 ≤ (molecule N up nuclei).energy ψ
  have S (φ : Config N → ℝ) := similarity mirror 0 one_pos φ
  --> S : ∀ (φ : Config N → ℝ), (∫ (x : Config N), φ fun i => 1 • mirror (x i) + 0) = (∫ (x : Config N), φ x) / 1 ^ (N * 3) ∧ (Test φ → Test fun x => φ fun i => 1 • mirror (x i) + 0) ∧ ∀ (j : Fin N) (x : Config N), gradSqOf j (fun x => φ fun i => 1 • mirror (x i) + 0) x = 1 ^ 2 * gradSqOf j φ fun i => 1 • mirror (x i) + 0
  simp only [one_smul, add_zero, one_pow, div_one, one_mul] at S
  --> S : ∀ (φ : Config N → ℝ), (∫ (x : Config N), φ fun i => mirror (x i)) = ∫ (x : Config N), φ x ∧ (Test φ → Test fun x => φ fun i => mirror (x i)) ∧ ∀ (j : Fin N) (x : Config N), gradSqOf j (fun x => φ fun i => mirror (x i)) x = gradSqOf j φ fun i => mirror (x i)
  have hv (y) : tiltV f (-e) p r (mirror y) = tiltV f e p r y := by
    have h1 := (similarity₁ mirror 0 one_pos f).2.2 y
    --> h1 : gradSq (fun y => f (1 • mirror y + 0)) y = 1 ^ 2 * gradSq f (1 • mirror y + 0)
    have h2 := pd_affine mirror.toContinuousLinearEquiv 0 f (unit 2) y
    --> h2 : pd (unit 2) (fun x => f (↑mirror x + 0)) y = pd (↑mirror (unit 2)) f (↑mirror y + 0)
    have h3 : mirror (unit 2) = -unit 2 := by ext k; /-> k : Fin 3  ⊢ (mirror (unit 2)).ofLp k = (-unit 2).ofLp k -/ fin_cases k <;> simp [unit]
    simp only [one_smul, add_zero, one_pow, one_mul, hf, LinearIsometryEquiv.coe_toContinuousLinearEquiv,
      h3, gradSq, pd_neg, neg_sq] at h1 h2
    --> h1 : ∑ x, pd (unit x) f y ^ 2 = ∑ x, pd (unit x) f (mirror y) ^ 2
    --> h2 : -pd (unit 2) f y = pd (-unit 2) f (mirror y)
    have h4 : pd (unit 2) f (mirror y) = pd (unit 2) f y := by simpa [pd] using h2.symm
    simp only [tiltV, hf, gradSq, h1, h4]; /-> ⊢ -e * -f y - 2 * p * pd (unit 2) f y + r * ∑ k, pd (unit k) f (mirror y) ^ 2 = e * f y - 2 * p * pd (unit 2) f y + r * ∑ k, pd (unit k) f (mirror y) ^ 2 -/ ring
  have := h (fun x => ψ fun i => mirror (x i)) ((S ψ).2.1 hψ) fun i j hij hl x => hP i j hij hl fun i => mirror (x i)
  --> this : ∫ (x : Config N), (L + tot (tiltV f e p r) x) * (ψ fun i => mirror (x i)) ^ 2 ≤ (molecule N up nuclei).energy fun x => ψ fun i => mirror (x i)
  rw [Particles.energy] at this ⊢
  --> this : … ≤ ∫ (x : Fin N → Space), kinetic (molecule N up nuclei).mass (fun x => ψ fun i => mirror (x i)) x + (molecule N up nuclei).potential x * (ψ fun i => mirror (x i)) ^ 2
  --> ⊢ … ≤ ∫ (x : Fin N → Space), kinetic (molecule N up nuclei).mass ψ x + (molecule N up nuclei).potential x * ψ x ^ 2
  rw [← (S fun x => (L + tot (tiltV f (-e) p r) x) * ψ x ^ 2).1,
    ← (S fun x => kinetic (molecule N up nuclei).mass ψ x + (molecule N up nuclei).potential x * ψ x ^ 2).1]
  --> ⊢ ∫ (x : Config N), (L + tot (tiltV f (-e) p r) fun i => mirror (x i)) * (ψ fun i => mirror (x i)) ^ 2 ≤ ∫ (x : Config N), (kinetic (molecule N up nuclei).mass ψ fun i => mirror (x i)) + ((molecule N up nuclei).potential fun i => mirror (x i)) * (ψ fun i => mirror (x i)) ^ 2
  simpa only [tot, hv, kinetic_eq, (S ψ).2.2, pot_mirror] using this

theorem tot_perm (σ : Equiv.Perm (Fin N)) (z : Config N) : tot f (z ∘ σ) = tot f z :=
  Equiv.sum_comp σ fun i => f (z i)

theorem pd_tot (hf : Differentiable ℝ f) (i : Fin N) (k) (x) : pd (unitOf i k) (tot f) x = pd (unit k) f (x i) := by
  unfold tot
  rw [pd_sum _ fun j _ => by fun_prop]
  simp [pd_particle _ _ _ (hf _)]

/-- One Gaussian window in the collective variable. -/
theorem good_window (hf : Tempered f) (hc : ContDiff ℝ (⊤ : ℕ∞) f) {E L e p r w b a : ℝ}
    (hE : (molecule N up nuc).groundEnergy ≤ E) (hT : Tilt N up nuc L (tiltV f e p r)) (hw : 0 ≤ w) (hb : 0 ≤ b) :
    Good N up nuc fun x => Real.exp (-b * (tot f x - a) ^ 2) * w * (L - E + e * tot f x -
      2 * p * tot (pd (unit 2) f) x + (r - 0.5001 * b ^ 2 * (tot f x - a) ^ 2) * tot (gradSq f) x) := by
  have hd : Differentiable ℝ f := hc.differentiable (by simp)
  have t : Tempered (tot (N := N) f) := by unfold tot; /-> ⊢ Tempered fun x => ∑ i, f (x i) -/ fun_prop
  have c : ContDiff ℝ (⊤ : ℕ∞) (tot (N := N) f) := by unfold tot; /-> ⊢ ContDiff ℝ ↑⊤ fun x => ∑ i, f (x i) -/ fun_prop
  have d : Differentiable ℝ (tot (N := N) f) := c.differentiable (by simp)
  have hs := hf.slow
  --> hs : Slow f
  have sq (y : ℝ) : (√w * Real.exp (-(b / 2) * y ^ 2)) ^ 2 = Real.exp (-b * y ^ 2) * w := by
    rw [mul_pow, Real.sq_sqrt hw, ← Real.exp_nat_mul, mul_comm]; congr 2; push_cast; /-> ⊢ 2 * (-(b / 2) * y ^ 2) = -b * y ^ 2 -/ ring
  have := good_local (up := up) (nuc := nuc) (V := fun x => L - E + tot (tiltV f e p r) x)
    (h := fun x : Config N => √w * Real.exp (-(b / 2) * (tot f x - a) ^ 2)) (B := w)
    (by unfold tot tiltV; /-> ⊢ Slow fun x => L - E + ∑ i, (e * f (x i) - 2 * p * pd (unit 2) f (x i) + r * gradSq f (x i)) -/ fun_prop)
    ((Tempered.const _).mul (Tempered.exp (by fun_prop) 0 fun x => by nlinarith [sq_nonneg (tot f x - a)]))
    (by fun_prop)
    (fun x => by
      --> x : Config N  ⊢ (√w * Real.exp (-(b / 2) * (tot f x - a) ^ 2)) ^ 2 ≤ w
      rw [sq]; /-> ⊢ Real.exp (-b * (tot f x - a) ^ 2) * w ≤ w -/ exact mul_le_of_le_one_left hw (Real.exp_le_one_iff.2 (by nlinarith [sq_nonneg (tot f x - a)])))
    (by simp [tot_perm]) hE (by simpa [← add_assoc, Tilt] using hT) (by fun_prop)
  --> this : Good N up nuc fun x => (√w * Real.exp (-(b / 2) * (tot f x - a) ^ 2)) ^ 2 * (L - E + tot (tiltV f e p r) x) - 0.5001 * ∑ i, gradSqOf i (fun x => √w * Real.exp (-(b / 2) * (tot f x - a) ^ 2)) x
  convert this using 2 with x
  --> x : Config N
  --> ⊢ … = (√w * Real.exp (-(b / 2) * (tot f x - a) ^ 2)) ^ 2 * (L - E + tot (tiltV f e p r) x) - 0.5001 * ∑ i, gradSqOf i (fun x => √w * Real.exp (-(b / 2) * (tot f x - a) ^ 2)) x
  have g : ∑ i, gradSqOf i (fun x : Config N => √w * Real.exp (-(b / 2) * (tot f x - a) ^ 2)) x =
      (√w * Real.exp (-(b / 2) * (tot f x - a) ^ 2)) ^ 2 * (b * (tot f x - a)) ^ 2 * ∑ i, gradSq f (x i) := by
    simp only [gradSqOf, gradSq, mul_sum]
    --> ⊢ ∑ i, ∑ k, pd (unitOf i k) … x ^ 2 = ∑ x_1, ∑ i, … * pd (unit i) f (x x_1) ^ 2
    refine sum_congr rfl fun i _ => sum_congr rfl fun k _ => ?_
    --> i : Fin N;  x✝¹ : i ∈ univ;  k : Fin 3;  x✝ : k ∈ univ  ⊢ … = … * pd (unit k) f (x i) ^ 2
    simp (disch := fun_prop) only [pd_const_mul, pd_exp, pd_pow, pd_sub, pd_const, pd_tot hd]
    --> ⊢ (√w * (… * (-(b / 2) * (↑2 * (tot f x - a) ^ (2 - 1) * (pd (unit k) f (x i) - 0))))) ^ 2 = …
    norm_num; /-> ⊢ (√w * (Real.exp (-(b / 2 * (tot f x - a) ^ 2)) * (b / 2 * (2 * (tot f x - a) * pd (unit k) f (x i))))) ^ 2 = (√w * Real.exp (-(b / 2 * (tot f x - a) ^ 2))) ^ 2 * (b * (tot f x - a)) ^ 2 * pd (unit k) f (x i) ^ 2 -/ ring
  have v : tot (tiltV f e p r) x = e * tot f x - 2 * p * tot (pd (unit 2) f) x + r * tot (gradSq f) x := by
    simp only [tot, tiltV, sum_add_distrib, sum_sub_distrib, mul_sum]
  rw [g, sq, v, ← tot]; /-> ⊢ … = Real.exp (-b * (tot f x - a) ^ 2) * w * (L - E + (e * tot f x - 2 * p * tot (pd (unit 2) f) x + r * tot (gradSq f) x)) - 0.5001 * (Real.exp (-b * (tot f x - a) ^ 2) * w * (b * (tot f x - a)) ^ 2 * tot (gradSq f) x) -/ ring

end Cav
end
end

-- Module Line
def Line.Facts : Prop :=
  (((0 : ℝ) < (Numerics.«ln_Om»)) ∧ (((0 : ℕ) < (Numerics.«ln_m»)) ∧ (((Numerics.«ln_mesh» (0 : ℕ)) ≤ (-((34 : ℝ) * (Numerics.«f_max»)))) ∧ (((34 : ℝ) * (Numerics.«f_max»)) ≤ (Numerics.«ln_mesh» (Numerics.«ln_m»)))))) ∧
  (∀ «j» : ℕ, «j» < (Numerics.«ln_n») → (((0 : ℝ) ≤ (Numerics.«ln_w» «j»)) ∧ (((0 : ℝ) ≤ (Numerics.«ln_b» «j»)) ∧ ((Numerics.«ln_k» «j») < (Numerics.«tl_n»))))) ∧
  (∀ «i» : ℕ, «i» < (Numerics.«ln_m») → ((Numerics.«ln_cell» (((Numerics.«ln_mesh» «i») + (Numerics.«ln_mesh» («i» + (1 : ℕ)))) / (2 : ℝ)) (((Numerics.«ln_mesh» («i» + (1 : ℕ))) - (Numerics.«ln_mesh» «i»)) / (2 : ℝ))) < (0 : ℝ))) ∧
  True
section
/-! The upper bound, from the tilted inequalities and a check in one variable. -/
noncomputable section
open QM Finset Numerics
namespace Cav

theorem erf_deriv (x : ℝ) : HasDerivAt erf (2 / √Real.pi * Real.exp (-x ^ 2)) x :=
  ((by fun_prop : Continuous fun t : ℝ => Real.exp (-t ^ 2)).integral_hasStrictDerivAt 0 x).hasDerivAt.const_mul _

def yd (A : ℝ) : ℝ := ∑ j ∈ range ln_ny, Real.exp (-ln_yb j ^ 2 * (A - ln_ya j) ^ 2) * ln_yd j

theorem y_deriv (A : ℝ) : HasDerivAt ln_y (yd A) A := by
  unfold ln_y yd
  --> ⊢ HasDerivAt (fun A => ∑ j ∈ range ln_ny, ln_yw j * erf (ln_yb j * (A - ln_ya j))) (∑ j ∈ range ln_ny, Real.exp (-ln_yb j ^ 2 * (A - ln_ya j) ^ 2) * ln_yd j) A
  refine HasDerivAt.fun_sum fun j _ => ?_
  --> j : ℕ;  x✝ : j ∈ range ln_ny  ⊢ HasDerivAt (fun A => …) (… * ln_yd j) A
  refine (((erf_deriv _).comp A (((hasDerivAt_id A).sub_const (ln_ya j)).const_mul (ln_yb j))).const_mul
    (ln_yw j)).congr_deriv ?_
  --> ⊢ ln_yw j * (2 / √Real.pi * Real.exp (-(ln_yb j * (id A - ln_ya j)) ^ 2) * (ln_yb j * 1)) = … * ln_yd j
  simp only [ln_yd, id, mul_pow, neg_mul]; /-> ⊢ ln_yw j * (2 / √Real.pi * Real.exp (-(ln_yb j ^ 2 * (A - ln_ya j) ^ 2)) * (ln_yb j * 1)) = Real.exp (-(ln_yb j ^ 2 * (A - ln_ya j) ^ 2)) * (ln_yw j * (2 / √Real.pi) * ln_yb j) -/ ring

theorem y_lip (A m : ℝ) : |ln_y A - ln_y m| ≤ (∑ j ∈ range ln_ny, |ln_yd j|) * |A - m| := by
  refine convex_univ.norm_image_sub_le_of_norm_hasDerivWithin_le (fun x _ => (y_deriv x).hasDerivWithinAt)
    (fun x _ => ?_) (Set.mem_univ m) (Set.mem_univ A)
  --> x : ℝ;  x✝ : x ∈ Set.univ  ⊢ ‖yd x‖ ≤ ∑ j ∈ range ln_ny, |ln_yd j|
  refine (abs_sum_le_sum_abs _ _).trans (sum_le_sum fun j _ => ?_)
  --> j : ℕ;  x✝ : j ∈ range ln_ny  ⊢ |Real.exp (-ln_yb j ^ 2 * (x - ln_ya j) ^ 2) * ln_yd j| ≤ |ln_yd j|
  rw [abs_mul, Real.abs_exp]
  --> ⊢ Real.exp (-ln_yb j ^ 2 * (x - ln_ya j) ^ 2) * |ln_yd j| ≤ |ln_yd j|
  exact mul_le_of_le_one_left (abs_nonneg _) (Real.exp_le_one_iff.2 (by nlinarith [sq_nonneg (ln_yb j * (x - ln_ya j))]))

theorem sq_le_far {A m r a : ℝ} (h : |A - m| ≤ r) : (A - a) ^ 2 ≤ (|m - a| + r) ^ 2 := by
  rw [← sq_abs]; gcongr; /-> ⊢ |A - a| ≤ |m - a| + r -/ linarith [abs_sub_le A m a]

theorem le_up {A m r a b u U : ℝ} (hb : 0 ≤ b) (h : |A - m| ≤ r) (hu : u ≤ U) :
    Real.exp (-b * (A - a) ^ 2) * u ≤ ln_up b a m r U := by
  refine (mul_le_mul_of_nonneg_left hu (Real.exp_pos _).le).trans ?_
  --> ⊢ Real.exp (-b * (A - a) ^ 2) * U ≤ ln_up b a m r U
  rcases le_total U 0 with hU | hU
  --> hU : U ≤ 0
  · exact le_max_of_le_left (mul_le_mul_of_nonpos_right (Real.exp_le_exp.2 (by nlinarith [sq_le_far (a := a) h])) hU)
  --> hU : 0 ≤ U
  · have : max (|m - a| - r) 0 ^ 2 ≤ (A - a) ^ 2 := by
      rw [← sq_abs (A - a)]; gcongr
      --> ⊢ max (|m - a| - r) 0 ≤ |A - a|
      exact max_le (by linarith [abs_sub_le m A a, abs_sub_comm m A]) (abs_nonneg _)
    exact le_max_of_le_right (mul_le_mul_of_nonneg_right (Real.exp_le_exp.2 (by nlinarith)) hU)

def win (j : ℕ) (A B C : ℝ) : ℝ := Real.exp (-ln_b j * (A - ln_a j) ^ 2) * ln_w j *
  (tl_L (ln_k j) - hf_E + ln_e j * A - 2 * tl_p (ln_k j) * B +
    (tl_r (ln_k j) - 0.5001 * ln_b j ^ 2 * (A - ln_a j) ^ 2) * C)

theorem line_bound (F : Line.Facts) {A B C : ℝ} (hA : |A| ≤ 34 * f_max) (hB : B ^ 2 ≤ 34 * C) :
    (ln_Om + 0.11 ^ 2 / ln_Om) / 4 - 0.11 / 2 + ln_c1 * (34 - 2 * yd A * B + yd A ^ 2 * C) +
      0.024 ^ 2 / 2 * ln_y A ^ 2 ≤ ln_U + ∑ j ∈ range ln_n, win j A B C := by
  obtain ⟨⟨hO, hm, g0, g1⟩, hj, hc, -⟩ := F
  --> hO : 0 < ln_Om;  hm : 0 < ln_m;  g0 : ln_mesh 0 ≤ -(34 * f_max);  g1 : 34 * f_max ≤ ln_mesh ln_m
  --> hj : ∀ j < ln_n, 0 ≤ ln_w j ∧ 0 ≤ ln_b j ∧ ln_k j < tl_n
  --> hc : ∀ i < ln_m, ln_cell ((ln_mesh i + ln_mesh (i + 1)) / 2) ((ln_mesh (i + 1) - ln_mesh i) / 2) < 0
  obtain ⟨i, hi, lo, hi'⟩ := exists_mesh_cell (x := A) ln_mesh hm ⟨g0.trans (abs_le.1 hA).1, (abs_le.1 hA).2.trans g1⟩
  --> i : ℕ;  hi : i < ln_m;  lo : ln_mesh i ≤ A;  hi' : A ≤ ln_mesh (i + 1)
  replace hc := hc i hi
  --> hc : ln_cell ((ln_mesh i + ln_mesh (i + 1)) / 2) ((ln_mesh (i + 1) - ln_mesh i) / 2) < 0
  have h : |A - (ln_mesh i + ln_mesh (i + 1)) / 2| ≤ (ln_mesh (i + 1) - ln_mesh i) / 2 :=
    abs_le.2 ⟨by linarith, by linarith⟩
  generalize (ln_mesh i + ln_mesh (i + 1)) / 2 = m, (ln_mesh (i + 1) - ln_mesh i) / 2 = r at h hc
  --> m r : ℝ;  h : |A - m| ≤ r;  hc : ln_cell m r < 0
  have c1 : 0 ≤ ln_c1 := by unfold ln_c1; /-> ⊢ 0 ≤ ln_Om / 4 * (24e-3 / 0.11) ^ 2 -/ positivity
  have y1 (s) : s * yd A ≤ ln_y1 s m r := by
    rw [yd, mul_sum]
    --> ⊢ ∑ i ∈ range ln_ny, s * (Real.exp (-ln_yb i ^ 2 * (A - ln_ya i) ^ 2) * ln_yd i) ≤ ln_y1 s m r
    exact sum_le_sum fun j _ => (mul_left_comm _ _ _).trans_le (le_up (sq_nonneg _) h le_rfl)
  set G := fun j => Real.exp (-ln_b j * (A - ln_a j) ^ 2) with hG
  set b := ∑ j ∈ range ln_n, G j * (ln_w j * tl_p (ln_k j)) with hb
  set c := ∑ j ∈ range ln_n, G j * (ln_w j * (0.5001 * ln_b j ^ 2 * (A - ln_a j) ^ 2 - tl_r (ln_k j))) with hc'
  set R := ∑ j ∈ range ln_n, G j * (ln_w j * (hf_E - tl_L (ln_k j) - ln_e j * A)) with hR
  have e : ∑ j ∈ range ln_n, win j A B C = -(R + b * (2 * B) + c * C) := by
    simp only [hb, hc', hR, sum_mul, ← sum_add_distrib, ← sum_neg_distrib]
    --> ⊢ ∑ j ∈ range ln_n, win j A B C = ∑ x ∈ range ln_n, -(G x * (ln_w x * (hf_E - tl_L (ln_k x) - ln_e x * A)) + G x * (ln_w x * tl_p (ln_k x)) * (2 * B) + G x * (ln_w x * (0.5001 * ln_b x ^ 2 * (A - ln_a x) ^ 2 - tl_r (ln_k x))) * C)
    exact sum_congr rfl fun j _ => by simp only [win, hG]; /-> j : ℕ;  x✝ : j ∈ range ln_n  ⊢ (long) -/ ring
  have b1 (s) : s * (b - ln_c1 * yd A) ≤ ln_B s m r := by
    refine le_trans (b := ln_c1 * (-s * yd A) + s * b) (by linarith) (add_le_add (mul_le_mul_of_nonneg_left (y1 _) c1) ?_)
    --> ⊢ s * b ≤ ∑ j ∈ range ln_n, ln_up (ln_b j) (ln_a j) m r (s * (ln_w j * tl_p (ln_k j)))
    rw [hb, mul_sum]
    --> ⊢ ∑ i ∈ range ln_n, s * (G i * (ln_w i * tl_p (ln_k i))) ≤ …
    exact sum_le_sum fun j k => (mul_left_comm _ _ _).trans_le (le_up (hj j (mem_range.1 k)).2.1 h le_rfl)
  have two {x p q : ℝ} (h1 : 1 * x ≤ p) (h2 : -1 * x ≤ q) : x ^ 2 ≤ max p q ^ 2 :=
    sq_le_sq' (by linarith [le_max_right p q]) (by linarith [le_max_left p q])
  have c2 : ln_c1 * yd A ^ 2 + c ≤ ln_C m r :=
    add_le_add (mul_le_mul_of_nonneg_left (two (y1 _) (y1 _)) c1) (sum_le_sum fun j k =>
      le_up (hj j (mem_range.1 k)).2.1 h (mul_le_mul_of_nonneg_left
        (by nlinarith [sq_le_far (a := ln_a j) h, sq_nonneg (ln_b j)]) (hj j (mem_range.1 k)).1))
  have r2 : (ln_Om + 0.11 ^ 2 / ln_Om) / 4 - 0.11 / 2 + ln_c1 * 34 - ln_U + 0.024 ^ 2 / 2 * ln_y A ^ 2 + R ≤ ln_R m r := by
    refine add_le_add (add_le_add le_rfl (mul_le_mul_of_nonneg_left ?_ (by norm_num))) (sum_le_sum fun j k =>
      le_up (hj j (mem_range.1 k)).2.1 h (mul_le_mul_of_nonneg_left ?_ (hj j (mem_range.1 k)).1))
    --> ⊢ ln_y A ^ 2 ≤ (|ln_y m| + (∑ j ∈ range ln_ny, |ln_yd j|) * r) ^ 2
    · simpa using sq_le_far (a := 0) ((y_lip A m).trans (mul_le_mul_of_nonneg_left h (by positivity)))
    --> j : ℕ;  k : j ∈ range ln_n
    --> ⊢ hf_E - tl_L (ln_k j) - ln_e j * A ≤ hf_E - tl_L (ln_k j) - ln_e j * m + |ln_e j| * r
    · have := neg_abs_le (ln_e j * (A - m))
      --> this : -|ln_e j * (A - m)| ≤ ln_e j * (A - m)
      rw [abs_mul] at this
      --> this : -(|ln_e j| * |A - m|) ≤ ln_e j * (A - m)
      nlinarith [abs_nonneg (ln_e j)]
  have b2 := two (b1 _) (b1 _)
  --> b2 : (b - ln_c1 * yd A) ^ 2 ≤ max (ln_B 1 m r) (ln_B (-1) m r) ^ 2
  obtain ⟨k1, k2⟩ := max_lt_iff.1 hc
  --> k1 : ln_C m r < 0;  k2 : 34 * max (ln_B 1 m r) (ln_B (-1) m r) ^ 2 - ln_R m r * ln_C m r < 0
  have C0 : 0 ≤ C := by nlinarith [sq_nonneg B]
  have key : ln_R m r + 2 * (b - ln_c1 * yd A) * B + ln_C m r * C ≤ 0 := by
    generalize b - ln_c1 * yd A = t at b2
    --> t : ℝ;  b2 : t ^ 2 ≤ max (ln_B 1 m r) (ln_B (-1) m r) ^ 2  ⊢ ln_R m r + 2 * t * B + ln_C m r * C ≤ 0
    by_contra! hn
    --> hn : 0 < ln_R m r + 2 * t * B + ln_C m r * C  ⊢ False
    nlinarith [mul_pos hn (neg_pos.2 k1), sq_nonneg (34 * t + ln_C m r * B),
      mul_le_mul_of_nonneg_left hB (sq_nonneg (ln_C m r))]
  rw [e]
  --> ⊢ … ≤ ln_U + -(R + b * (2 * B) + c * C)
  nlinarith [mul_le_mul_of_nonneg_right c2 C0]

theorem quantity_le (F : Line.Facts) {f : Space → ℝ} (hf : Tempered f) (hc : ContDiff ℝ (⊤ : ℕ∞) f)
    (odd : ∀ y, f (mirror y) = -f y) (hb : ∀ y, |f y| ≤ f_max)
    (hE : (molecule 34 17 nuclei).groundEnergy ≤ hf_E)
    (hT : ∀ k < tl_n, Tilt 34 17 nuclei (tl_L k) (tiltV f (tl_e k) (tl_p k) (tl_r k))) : quantity ≤ ln_U := by
  obtain ⟨sl, K, hK⟩ := Good.sum (N := 34) (up := 17) (nuc := nuclei) (n := ln_n)
    (V := fun j x => win j (tot f x) (tot (pd (unit 2) f) x) (tot (gradSq f) x)) fun j hj => by
      --> j : ℕ;  hj : j < ln_n
      --> ⊢ Good 34 17 nuclei fun x => win j (tot f x) (tot (pd (unit 2) f) x) (tot (gradSq f) x)
      obtain ⟨h1, h2, h3⟩ := F.2.1 j hj
      --> h1 : 0 ≤ ln_w j;  h2 : 0 ≤ ln_b j;  h3 : ln_k j < tl_n
      refine good_window hf hc hE ?_ h1 h2
      --> ⊢ Tilt 34 17 nuclei (tl_L (ln_k j)) (tiltV f (ln_e j) (tl_p (ln_k j)) (tl_r (ln_k j)))
      unfold ln_e; split_ifs
      --> h✝ : ln_s j = 0
      --> ⊢ Tilt 34 17 nuclei (tl_L (ln_k j)) (tiltV f (tl_e (ln_k j)) (tl_p (ln_k j)) (tl_r (ln_k j)))
      exacts [hT _ h3, (hT _ h3).reflect odd]
  --> sl : Slow fun x => ∑ j ∈ range ln_n, win j (tot f x) (tot (pd (unit 2) f) x) (tot (gradSq f) x)
  --> K : ℝ
  --> hK : ∀ (ψ : (Fin 34 → Space) → ℝ), Test ψ → Pauli 17 ψ → ∫ (x : Config 34), (fun x => ∑ j ∈ range ln_n, win j (tot f x) (tot (pd (unit 2) f) x) (tot (gradSq f) x)) x * ψ x ^ 2 ≤ K * ((molecule 34 17 nuclei).energy ψ - (molecule 34 17 nuclei).groundEnergy * ∫ (x : Fin 34 → Space), ψ x ^ 2)
  have hd : Differentiable ℝ f := hc.differentiable (by simp)
  have hA (z : Config 34) : |tot f z| ≤ 34 * f_max :=
    (abs_sum_le_sum_abs _ _).trans ((sum_le_sum fun i _ => hb _).trans (by simp))
  have ty : Tempered ln_y := .of_lipschitz (LipschitzWith.of_dist_le' y_lip)
  have dy : Differentiable ℝ ln_y := fun x => (y_deriv x).differentiableAt
  have dA : Differentiable ℝ (tot (N := 34) f) := by unfold tot; /-> ⊢ Differentiable ℝ fun x => ∑ i, f (x i) -/ fun_prop
  have dX : Differentiable ℝ (Xz (N := 34)) := by unfold Xz; /-> ⊢ Differentiable ℝ fun z => ∑ i, (z i).ofLp 2 -/ fun_prop
  set d : Config 34 → ℝ := fun z => 0.024 / 0.11 * (Xz z - ln_y (tot f z)) with hdd
  have td : Tempered d := (Tempered.const _).mul (Tempered.sub (by unfold Xz; fun_prop) (ty.comp (by unfold tot; fun_prop)))
  have hcost (z) : cost 0.11 0.024 ln_Om d z ≤
      ln_U + ∑ j ∈ range ln_n, win j (tot f z) (tot (pd (unit 2) f) z) (tot (gradSq f) z) := by
    refine le_trans (le_of_eq ?_) (line_bound F (hA z) ?_)
    --> ⊢ cost 0.11 24e-3 ln_Om d z = (ln_Om + 0.11 ^ 2 / ln_Om) / 4 - 0.11 / 2 + ln_c1 * (34 - 2 * yd (tot f z) * tot (pd (unit 2) f) z + yd (tot f z) ^ 2 * tot (gradSq f) z) + 24e-3 ^ 2 / 2 * ln_y (tot f z) ^ 2
    · have g (i) : gradSqOf i d z = (0.024 / 0.11) ^ 2 *
          (1 - 2 * yd (tot f z) * pd (unit 2) f (z i) + yd (tot f z) ^ 2 * gradSq f (z i)) := by
        have px (k) : pd (unitOf i k) Xz z = if 2 = k then 1 else 0 :=
          (pd_tot (f := fun y => y 2) (by fun_prop) i k z).trans (pd_coord _ _ _)
        simp only [gradSqOf, hdd, pd_const_mul, pd_sub (g := fun z => ln_y (tot f z)) (dX z) (dy.comp dA z),
          pd_comp (y_deriv _) (dA z), pd_tot hd, px, gradSq, Fin.sum_univ_three]
        --> ⊢ (24e-3 / 0.11 * ((if 2 = 0 then 1 else 0) - yd (tot f z) * pd (unit 0) f (z i))) ^ 2 + (24e-3 / 0.11 * ((if 2 = 1 then 1 else 0) - yd (tot f z) * pd (unit 1) f (z i))) ^ 2 + (24e-3 / 0.11 * ((if True then 1 else 0) - yd (tot f z) * pd (unit 2) f (z i))) ^ 2 = (24e-3 / 0.11) ^ 2 * (… + yd (tot f z) ^ 2 * (pd (unit 0) f (z i) ^ 2 + pd (unit 1) f (z i) ^ 2 + pd (unit 2) f (z i) ^ 2))
        simp; /-> ⊢ (24e-3 / 0.11 * (yd (tot f z) * pd (unit 0) f (z i))) ^ 2 + (24e-3 / 0.11 * (yd (tot f z) * pd (unit 1) f (z i))) ^ 2 + (24e-3 / 0.11 * (1 - yd (tot f z) * pd (unit 2) f (z i))) ^ 2 = … -/ ring
      have g2 : ∑ i, gradSqOf i d z = (0.024 / 0.11) ^ 2 *
          (34 - 2 * yd (tot f z) * tot (pd (unit 2) f) z + yd (tot f z) ^ 2 * tot (gradSq f) z) := by
        simp only [g, ← mul_sum, sum_add_distrib, sum_sub_distrib]
        --> ⊢ (24e-3 / 0.11) ^ 2 * (∑ x, 1 - 2 * yd (tot f z) * ∑ i, pd (unit 2) f (z i) + yd (tot f z) ^ 2 * ∑ i, gradSq f (z i)) = …
        simp [tot]
      rw [cost, g2]; simp only [ln_c1, hdd]; /-> ⊢ … + ln_Om / 4 * ((24e-3 / 0.11) ^ 2 * …) + (0.11 * (24e-3 / 0.11 * (Xz z - ln_y (tot f z))) - 24e-3 * Xz z) ^ 2 / 2 = (ln_Om + 0.11 ^ 2 / ln_Om) / 4 - 0.11 / 2 + ln_Om / 4 * (24e-3 / 0.11) ^ 2 * (34 - 2 * yd (tot f z) * tot (pd (unit 2) f) z + yd (tot f z) ^ 2 * tot (gradSq f) z) + 24e-3 ^ 2 / 2 * ln_y (tot f z) ^ 2 -/ ring
    --> ⊢ tot (pd (unit 2) f) z ^ 2 ≤ 34 * tot (gradSq f) z
    · refine (sq_sum_le_card_mul_sum_sq).trans ?_
      --> ⊢ ↑(#univ) * ∑ i, pd (unit 2) f (z i) ^ 2 ≤ 34 * tot (gradSq f) z
      simp only [card_univ, Fintype.card_fin, Nat.cast_ofNat, tot]
      --> ⊢ 34 * ∑ i, pd (unit 2) f (z i) ^ 2 ≤ 34 * ∑ i, gradSq f (z i)
      gcongr with i
      --> i : Fin 34;  a✝ : i ∈ univ  ⊢ pd (unit 2) f (z i) ^ 2 ≤ gradSq f (z i)
      exact single_le_sum (f := fun k => pd (unit k) f (z i) ^ 2) (fun _ _ => sq_nonneg _) (mem_univ 2)
  have lin (z : Config 34) : |d z| ≤ (34 + (|ln_y 0| + (∑ j ∈ range ln_ny, |ln_yd j|) * (34 * f_max))) * (1 + ‖z‖) := by
    have h1 : |Xz z| ≤ 34 * ‖z‖ := (abs_sum_le_sum_abs _ _).trans ((sum_le_sum fun i _ =>
      (PiLp.norm_apply_le (z i) 2).trans (norm_le_pi_norm z i)).trans (by simp))
    have h2 := (y_lip (tot f z) 0).trans (mul_le_mul_of_nonneg_left (by simpa using hA z : _ ≤ 34 * f_max) (by positivity))
    --> h2 : |ln_y (tot f z) - ln_y 0| ≤ (∑ j ∈ range ln_ny, |ln_yd j|) * (34 * f_max)
    have h3 := abs_sub_abs_le_abs_sub (ln_y (tot f z)) (ln_y 0)
    --> h3 : |ln_y (tot f z)| - |ln_y 0| ≤ |ln_y (tot f z) - ln_y 0|
    have h4 := abs_sub (Xz z) (ln_y (tot f z))
    --> h4 : |Xz z - ln_y (tot f z)| ≤ |Xz z| + |ln_y (tot f z)|
    simp only [hdd, abs_mul, abs_of_pos (by norm_num : (0 : ℝ) < 0.024 / 0.11)]
    --> ⊢ 24e-3 / 0.11 * |Xz z - ln_y (tot f z)| ≤ …
    nlinarith [norm_nonneg z, abs_nonneg (ln_y (tot f z))]
  have R := regular_molecule 34 17 nuclei
  --> R : Regular (molecule 34 17 nuclei)
  have main (ψ) (hψ : (molecule 34 17 nuclei).IsState ψ) :
      quantity ≤ ln_U + (|K| + 1) * ((molecule 34 17 nuclei).energy ψ - (molecule 34 17 nuclei).groundEnergy) := by
    have t := Energy.test hψ
    --> t : Test ψ
    have h1 := upper (ω := 0.11) (l := 0.024) (by norm_num) F.1.1 hψ td ((dX.sub (dy.comp dA)).const_mul _) lin
      fun σ z => by simp only [hdd, tot_perm, show Xz (z ∘ σ) = Xz z from tot_perm (f := fun y => y 2) σ z]
    --> h1 : (cav 34 17 nuclei 0.11 24e-3).groundEnergy ≤ (molecule 34 17 nuclei).energy ψ + ∫ (z : Config 34), cost 0.11 24e-3 ln_Om d z * ψ z ^ 2
    have h2 := Energy.integral_le (V := cost 0.11 0.024 ln_Om d)
      (Slow.weight (by clear_value d; unfold cost Xz; fun_prop)) ((Weight.const _).add sl.weight) hcost t.trial
    --> h2 : ∫ (x : Config 34), cost 0.11 24e-3 ln_Om d x * ψ x ^ 2 ≤ ∫ (x : Config 34), (ln_U + ∑ j ∈ range ln_n, win j (tot f x) (tot (pd (unit 2) f) x) (tot (gradSq f) x)) * ψ x ^ 2
    rw [Energy.integral_plus (Weight.const _) sl.weight t.trial, integral_const_mul] at h2
    --> h2 : … ≤ (ln_U * ∫ (a : Config 34), ψ a ^ 2) + ∫ (x : Config 34), (∑ j ∈ range ln_n, …) * ψ x ^ 2
    have h3 := hK ψ t hψ.2.2.1
    --> h3 : ∫ (x : Config 34), (fun x => ∑ j ∈ range ln_n, win j (tot f x) (tot (pd (unit 2) f) x) (tot (gradSq f) x)) x * ψ x ^ 2 ≤ K * ((molecule 34 17 nuclei).energy ψ - (molecule 34 17 nuclei).groundEnergy * ∫ (x : Fin 34 → Space), ψ x ^ 2)
    rw [hψ.2.2.2] at h2 h3
    --> h2 : … ≤ ln_U * 1 + …;  h3 : … ≤ K * ((molecule 34 17 nuclei).energy ψ - … * 1)
    have h4 := R.atLeast.state hψ
    --> h4 : (molecule 34 17 nuclei).groundEnergy ≤ (molecule 34 17 nuclei).energy ψ
    change (cav 34 17 nuclei 0.11 0.024).groundEnergy - _ ≤ _
    --> ⊢ (cav 34 17 nuclei 0.11 24e-3).groundEnergy - … ≤ ln_U + (|K| + 1) * ((molecule 34 17 nuclei).energy ψ - (molecule 34 17 nuclei).groundEnergy)
    nlinarith [le_abs_self K]
  have := R.le_groundEnergy_iff_states.2 (fun ψ hψ => show
    (molecule 34 17 nuclei).groundEnergy + (quantity - ln_U) / (|K| + 1) ≤ _ by
      rw [← le_sub_iff_add_le', div_le_iff₀ (by positivity)]; /-> ⊢ quantity - ln_U ≤ ((molecule 34 17 nuclei).energy ψ - (molecule 34 17 nuclei).groundEnergy) * (|K| + 1) -/ linarith [main ψ hψ])
  --> this : (molecule 34 17 nuclei).groundEnergy + (quantity - ln_U) / (|K| + 1) ≤ (molecule 34 17 nuclei).groundEnergy
  rw [add_le_iff_nonpos_right, div_le_iff₀ (by positivity)] at this
  --> this : quantity - ln_U ≤ 0 * (|K| + 1)
  linarith

end Cav
end
end

-- Module Pot
def Pot.Facts : Prop :=
  ((∀ «j» : ℕ, «j» < (Numerics.«f_n») → (∀ «d» : ℕ, «d» < (3 : ℕ) → ((0 : ℝ) < (Numerics.«f_a» «j» «d»)))) ∧ ((∀ «s» : ℕ, «s» < (Numerics.«k_n») → ((0 : ℝ) < (Numerics.«k_a» «s»))) ∧ ((12 : ℕ) ≤ (Numerics.«h_n»)))) ∧
  (∀ «s» : ℕ, «s» < (5 : ℕ) → (∀ «j» : ℕ, «j» < … (the rest restates the numerics in Lean)
section
/-! Smooth potentials as sums of separable terms: their matrices, and their enclosures by hat functions. -/
noncomputable section
open QM Finset Numerics Filter Topology
namespace Cav

def g1 (a P t : ℝ) : ℝ := Real.exp (-a * (t - P) ^ 2)

def pg (n : ℕ) (q : ℕ → ℝ) (a P t : ℝ) : ℝ := (∑ k ∈ range n, q k * (t - P) ^ k) * g1 a P t

variable {a b P Q t : ℝ}

theorem g1_mul (h : a + b ≠ 0) (t) : g1 a P t * g1 b Q t =
    Real.exp (-(a * b / (a + b)) * (P - Q) ^ 2) * g1 (a + b) ((a * P + b * Q) / (a + b)) t := by
  simp only [g1, ← Real.exp_add]; congr 1; field_simp; /-> ⊢ (-(a * (t - P) ^ 2) + -(b * (t - Q) ^ 2)) * (a + b) = -(a * b * (P - Q) ^ 2) + -(t * (a + b) - (a * P + b * Q)) ^ 2 -/ ring

theorem trial_g1 (h : 0 < a) : Trial (g1 a P) := by
  have : Trial fun t : ℝ => Real.exp (-a * ‖t - P‖ ^ 2) := by fun_prop (disch := assumption)
  simp only [Real.norm_eq_abs, sq_abs] at this; /-> this : Trial fun t => Real.exp (-a * (t - P) ^ 2) -/ exact this

theorem trial_pg {n q} (h : 0 < a) : Trial (pg n q a P) := (trial_g1 h).tempered_mul (by fun_prop)

theorem g1_deriv (t) : HasDerivAt (g1 a P) (-2 * a * (t - P) * g1 a P t) t :=
  ((((hasDerivAt_id' t).sub_const P).fun_pow 2).const_mul (-a)).exp.congr_deriv (by simp [g1]; ring)

theorem pg_deriv (n q t) : HasDerivAt (pg n q a P)
    ((∑ k ∈ range n, q k * (k * (t - P) ^ (k - 1) - 2 * a * (t - P) ^ (k + 1))) * g1 a P t) t := by
  refine ((HasDerivAt.fun_sum fun k _ => (((hasDerivAt_id' t).sub_const P).fun_pow k).const_mul (q k)).fun_mul
    (g1_deriv t)).congr_deriv ?_
  --> ⊢ (∑ i ∈ range n, q i * (↑i * (t - P) ^ (i - 1) * 1)) * g1 a P t + (∑ i ∈ range n, q i * (t - P) ^ i) * (-2 * a * (t - P) * g1 a P t) = … * g1 a P t
  simp only [sum_mul, ← sum_add_distrib]
  --> ⊢ ∑ x ∈ range n, (q x * (↑x * (t - P) ^ (x - 1) * 1) * g1 a P t + q x * (t - P) ^ x * (-2 * a * (t - P) * g1 a P t)) = ∑ i ∈ range n, q i * (↑i * (t - P) ^ (i - 1) - 2 * a * (t - P) ^ (i + 1)) * g1 a P t
  exact sum_congr rfl fun k _ => by ring

theorem int_g1 : ∫ t, g1 a P t = √(Real.pi / a) :=
  (integral_sub_right_eq_self (fun t => Real.exp (-a * t ^ 2)) P).trans (integral_gaussian a)

theorem int_poly (h : 0 < a) (q : ℕ → ℝ) (s : ℝ) : ∫ t, (∑ k ∈ range 5, q k * (t - P + s) ^ k) * g1 a P t =
    (q 0 + s * (q 1 + s * (q 2 + s * (q 3 + s * q 4))) +
      1 / a * (0.5 * q 2 + 1.5 * s * q 3 + (3 * s * s + 0.75 * (1 / a)) * q 4)) * √(Real.pi / a) := by
  have tg := trial_g1 (P := P) h
  --> tg : Trial (g1 a P)
  rw [← int_g1 (P := P), ← integral_const_mul, ← sub_eq_zero, ← integral_sub (by fun_prop) (by fun_prop)]
  --> ⊢ ∫ (a_1 : ℝ), (∑ k ∈ range 5, q k * (a_1 - P + s) ^ k) * g1 a P a_1 - … * g1 a P a_1 = 0
  let r3 := -q 4 / (2 * a)
  let r2 := -(q 3 + 4 * s * q 4) / (2 * a)
  let r1 := (3 * r3 - (q 2 + 3 * s * q 3 + 6 * s ^ 2 * q 4)) / (2 * a)
  let r0 := (2 * r2 - (q 1 + 2 * s * q 2 + 3 * s ^ 2 * q 3 + 4 * s ^ 3 * q 4)) / (2 * a)
  refine integral_eq_zero_of_hasDerivAt_of_integrable
    (fun t => (pg_deriv (a := a) (P := P) 4 (fun k => if k = 0 then r0 else if k = 1 then r1 else if k = 2 then r2 else r3) t).congr_deriv ?_)
    (by fun_prop) (trial_pg h).integrable
  --> t : ℝ
  --> ⊢ (∑ k ∈ range 4, (if k = 0 then r0 else if k = 1 then r1 else if k = 2 then r2 else r3) * (↑k * (t - P) ^ (k - 1) - 2 * a * (t - P) ^ (k + 1))) * g1 a P t = (∑ k ∈ range 5, q k * (t - P + s) ^ k) * g1 a P t - … * g1 a P t
  simp [sum_range_succ, r0, r1, r2, r3]; field_simp; ring

theorem erf_top : Tendsto erf atTop (𝓝 1) := by
  have := (intervalIntegral_tendsto_integral_Ioi 0 (integrable_exp_neg_mul_sq one_pos).integrableOn tendsto_id).const_mul (2 / √Real.pi)
  rw [integral_gaussian_Ioi] at this
  convert this using 2
  · simp [erf]
  · field_simp

theorem int_plus (h : 0 < a) (c : ℝ) : ∫ t, max (t - c) 0 * g1 a P t =
    g1 a P c / (2 * a) + (P - c) * √(Real.pi / a) * (1 - erf (√a * (c - P))) / 2 := by
  have tg := trial_g1 (P := P) h
  --> tg : Trial (g1 a P)
  have sa := Real.sqrt_pos.2 h
  --> sa : 0 < √a
  have T : Tendsto (fun t : ℝ => t - P) atTop atTop := tendsto_atTop_add_const_right _ _ tendsto_id
  have T1 : Tendsto (g1 a P) atTop (𝓝 0) := Real.tendsto_exp_atBot.comp
    (((tendsto_pow_atTop two_ne_zero).comp T).const_mul_atTop_of_neg (by linarith))
  rw [← setIntegral_eq_integral_of_forall_compl_eq_zero (s := Set.Ioi c) fun t ht => by simp at ht; /-> t : ℝ;  ht : t ≤ c  ⊢ max (t - c) 0 * g1 a P t = 0 -/ simp [ht],
    setIntegral_congr_fun (g := fun t => (t - c) * g1 a P t) measurableSet_Ioi fun t (ht : c < t) => by simp [ht.le],
    integral_Ioi_of_hasDerivAt_of_tendsto' (f := fun t => -1 / (2 * a) * g1 a P t + (P - c) * √(Real.pi / a) / 2 * erf (√a * (t - P)))
      (fun t _ => (((g1_deriv t).const_mul _).fun_add (((erf_deriv _).comp t
        (((hasDerivAt_id' t).sub_const P).const_mul √a)).const_mul _)).congr_deriv (by
          --> t : ℝ;  x✝ : t ∈ Set.Ici c
          --> ⊢ -1 / (2 * a) * (-2 * a * (t - P) * g1 a P t) + (P - c) * √(Real.pi / a) / 2 * (2 / √Real.pi * Real.exp (-(√a * (t - P)) ^ 2) * (√a * 1)) = (t - c) * g1 a P t
          rw [mul_pow, Real.sq_sqrt h.le, ← neg_mul, ← g1, Real.sqrt_div' _ h.le]; field_simp; /-> ⊢ g1 a P t * (t - P + (P - c)) = g1 a P t * (t - c) -/ ring))
      (Integrable.integrableOn (by fun_prop)) ((T1.const_mul _).add ((erf_top.comp (T.const_mul_atTop sa)).const_mul _))]
  --> ⊢ -1 / (2 * a) * 0 + (P - c) * √(Real.pi / a) / 2 * 1 - (-1 / (2 * a) * g1 a P c + (P - c) * √(Real.pi / a) / 2 * erf (√a * (c - P))) = …
  ring

theorem int_sep (f g h : ℝ → ℝ) : ∫ x : Space, f (x 0) * g (x 1) * h (x 2) = (∫ t, f t) * (∫ t, g t) * ∫ t, h t := …  -- left out, as it's much like another proof

def fac (t d : ℕ) : ℝ → ℝ := pg 5 (tf_q t d) (tf_a t d) (tf_P t d)

def pot (v : ℕ) (x : Space) : ℝ :=
  ∑ j ∈ range (tv_n v), tv_c v j * (fac (tv_t v j) 0 (x 0) * fac (tv_t v j) 1 (x 1) * fac (tv_t v j) 2 (x 2))

theorem pt_1_eq {m t : ℕ} (h1 : 0 < pr_a m) (h2 : 0 < tf_a t (pr_d m)) :
    ∫ s, fac t (pr_d m) s * (pr_K m * g1 (pr_a m) (pr_P m) s) = pt_1 m t := by
  simp only [pt_1, fac, pg]
  generalize tf_a t (pr_d m) = a, tf_P t (pr_d m) = P, tf_q t (pr_d m) = q, pr_a m = b, pr_P m = Q at *
  --> a P : ℝ;  q : ℕ → ℝ;  b Q : ℝ;  h1 : 0 < b;  h2 : 0 < a  ⊢ (long)
  have h := add_pos h2 h1
  --> h : 0 < a + b  ⊢ (long)
  have e (s) : (∑ k ∈ range 5, q k * (s - P) ^ k) * g1 a P s * (pr_K m * g1 b Q s) =
      pr_K m * Real.exp (-(a * (b * (1 / (a + b)) * (Q - P)) * (Q - P))) *
        ((∑ k ∈ range 5, q k * (s - (a * P + b * Q) / (a + b) + b * (1 / (a + b)) * (Q - P)) ^ k) * g1 (a + b) ((a * P + b * Q) / (a + b)) s) := by
    rw [mul_mul_mul_comm, g1_mul h.ne', show s - (a * P + b * Q) / (a + b) + b * (1 / (a + b)) * (Q - P) = s - P by field_simp; /-> ⊢ s * (a + b) - (a * P + b * Q) + b * (Q - P) = (a + b) * (s - P) -/ ring,
      show -(a * b / (a + b)) * (P - Q) ^ 2 = -(a * (b * (1 / (a + b)) * (Q - P)) * (Q - P)) by ring]
    --> ⊢ (∑ k ∈ range 5, q k * (s - P) ^ k) * pr_K m * (… * …) = pr_K m * Real.exp (-(a * (b * (1 / (a + b)) * (Q - P)) * (Q - P))) * ((∑ k ∈ range 5, q k * (s - P) ^ k) * g1 (a + b) ((a * P + b * Q) / (a + b)) s)
    ring
  simp only [e, integral_const_mul, int_poly h, mul_one_div Real.pi]; ring

theorem ht_1_eq {m : ℕ} (h : 0 < pr_a m) (i) :
    ∫ s, hat (gr_k (pr_d m)) (gr_n (pr_d m)) i s * (pr_K m * g1 (pr_a m) (pr_P m) s) = ht_1 m i := by
  have tg := trial_g1 (P := pr_P m) h
  --> tg : Trial (g1 (pr_a m) (pr_P m))
  have r (i) : ∫ s, ramp (gr_k (pr_d m)) (gr_n (pr_d m)) i s * g1 (pr_a m) (pr_P m) s = ht_ramp m i := by
    unfold ramp ht_ramp; split_ifs
    --> h✝ : i = 0  ⊢ ∫ (s : ℝ), 1 * g1 (pr_a m) (pr_P m) s = √(Real.pi / pr_a m)
    · simp only [one_mul, int_g1]
    --> h✝¹ : ¬i = 0;  h✝ : i ≤ gr_n (pr_d m)
    --> ⊢ ∫ (s : ℝ), (max (s - gr_k (pr_d m) (i - 1)) 0 - max (s - gr_k (pr_d m) i) 0) / (gr_k (pr_d m) i - gr_k (pr_d m) (i - 1)) * g1 (pr_a m) (pr_P m) s = (ht_p m (i - 1) - ht_p m i) / (gr_k (pr_d m) i - gr_k (pr_d m) (i - 1))
    · simp only [div_mul_eq_mul_div, sub_mul]
      --> ⊢ ∫ (s : ℝ), (max (s - gr_k (pr_d m) (i - 1)) 0 * g1 (pr_a m) (pr_P m) s - max (s - gr_k (pr_d m) i) 0 * g1 (pr_a m) (pr_P m) s) / … = …
      rw [integral_div, integral_sub (by fun_prop) (by fun_prop), int_plus h, int_plus h]; /-> ⊢ (g1 (pr_a m) (pr_P m) (gr_k (pr_d m) (i - 1)) / (2 * pr_a m) + (pr_P m - gr_k (pr_d m) (i - 1)) * √(Real.pi / pr_a m) * (1 - erf (√(pr_a m) * (gr_k (pr_d m) (i - 1) - pr_P m))) / 2 - (g1 (pr_a m) (pr_P m) (gr_k (pr_d m) i) / (2 * pr_a m) + (pr_P m - gr_k (pr_d m) i) * √(Real.pi / pr_a m) * (1 - erf (√(pr_a m) * (gr_k (pr_d m) i - pr_P m))) / 2)) / … = … -/ rfl
    --> h✝¹ : ¬i = 0;  h✝ : ¬i ≤ gr_n (pr_d m)  ⊢ ∫ (s : ℝ), 0 * g1 (pr_a m) (pr_P m) s = 0
    · simp
  have sl (i) : Slow (ramp (gr_k (pr_d m)) (gr_n (pr_d m)) i) := by unfold ramp; /-> ⊢ Slow fun t => if i = 0 then 1 else if i ≤ gr_n (pr_d m) then (max (t - gr_k (pr_d m) (i - 1)) 0 - max (t - gr_k (pr_d m) i) 0) / (gr_k (pr_d m) i - gr_k (pr_d m) (i - 1)) else 0 -/ fun_prop
  simp only [mul_left_comm _ (pr_K m)]
  --> ⊢ ∫ (s : ℝ), pr_K m * (hat (gr_k (pr_d m)) (gr_n (pr_d m)) i s * g1 (pr_a m) (pr_P m) s) = ht_1 m i
  simp only [integral_const_mul, hat, sub_mul]
  --> ⊢ pr_K m * ∫ (a : ℝ), ramp (gr_k (pr_d m)) (gr_n (pr_d m)) i a * g1 (pr_a m) (pr_P m) a - ramp (gr_k (pr_d m)) (gr_n (pr_d m)) (i + 1) a * g1 (pr_a m) (pr_P m) a = ht_1 m i
  rw [integral_sub (by fun_prop) (by fun_prop), r, r, ht_1]

theorem en_sup_ge {t d : ℕ} {s m r : ℝ} (ha : 0 < tf_a t d) (h : |s - tf_P t d - m| ≤ r) :
    |pg 7 (tf_q2 t d) (tf_a t d) (tf_P t d) s| ≤ en_sup t d m r := by
  rw [pg, g1, abs_mul, Real.abs_exp]
  --> ⊢ |∑ k ∈ range 7, tf_q2 t d k * (s - tf_P t d) ^ k| * Real.exp (-tf_a t d * (s - tf_P t d) ^ 2) ≤ en_sup t d m r
  generalize s - tf_P t d = s at h
  --> h : |s - m| ≤ r
  --> ⊢ |∑ k ∈ range 7, tf_q2 t d k * s ^ k| * Real.exp (-tf_a t d * s ^ 2) ≤ en_sup t d m r
  have pw (k : ℕ) : |m ^ k| ≤ |m| ^ k ∧ |s ^ k - m ^ k| ≤ (|m| + r) ^ k - |m| ^ k := by
    induction k with
    --> ⊢ |m ^ 0| ≤ |m| ^ 0 ∧ |s ^ 0 - m ^ 0| ≤ (|m| + r) ^ 0 - |m| ^ 0
    | zero => simp
    --> ih : |m ^ k| ≤ |m| ^ k ∧ |s ^ k - m ^ k| ≤ (|m| + r) ^ k - |m| ^ k
    --> ⊢ |m ^ (k + 1)| ≤ |m| ^ (k + 1) ∧ |s ^ (k + 1) - m ^ (k + 1)| ≤ (|m| + r) ^ (k + 1) - |m| ^ (k + 1)
    | succ k ih => simp only [pow_succ]; /-> ⊢ |m ^ k * m| ≤ |m| ^ k * |m| ∧ |s ^ k * s - m ^ k * m| ≤ (|m| + r) ^ k * (|m| + r) - |m| ^ k * |m| -/ exact mul_encl ih ⟨le_rfl, by linarith⟩
  have : |∑ k ∈ range 7, tf_q2 t d k * s ^ k| ≤ |∑ k ∈ range 7, tf_q2 t d k * m ^ k| +
      ∑ k ∈ range 7, |tf_q2 t d k| * ((|m| + r) ^ k - |m| ^ k) := by
    rw [← sub_le_iff_le_add']
    --> ⊢ |∑ k ∈ range 7, tf_q2 t d k * s ^ k| - |∑ k ∈ range 7, tf_q2 t d k * m ^ k| ≤ ∑ k ∈ range 7, |tf_q2 t d k| * ((|m| + r) ^ k - |m| ^ k)
    refine (abs_sub_abs_le_abs_sub _ _).trans ?_
    --> ⊢ |∑ k ∈ range 7, tf_q2 t d k * s ^ k - ∑ k ∈ range 7, tf_q2 t d k * m ^ k| ≤ …
    rw [← sum_sub_distrib]
    --> ⊢ |∑ x ∈ range 7, (tf_q2 t d x * s ^ x - tf_q2 t d x * m ^ x)| ≤ …
    refine (abs_sum_le_sum_abs _ _).trans (sum_le_sum fun k _ => ?_)
    --> k : ℕ;  x✝ : k ∈ range 7
    --> ⊢ |tf_q2 t d k * s ^ k - tf_q2 t d k * m ^ k| ≤ |tf_q2 t d k| * ((|m| + r) ^ k - |m| ^ k)
    rw [← mul_sub, abs_mul]; /-> ⊢ |tf_q2 t d k| * |s ^ k - m ^ k| ≤ |tf_q2 t d k| * ((|m| + r) ^ k - |m| ^ k) -/ exact mul_le_mul_of_nonneg_left (pw k).2 (abs_nonneg _)
  exact mul_le_mul this (Real.exp_le_exp.2 (by nlinarith [(dev_bounds h).1])) (Real.exp_pos _).le ((abs_nonneg _).trans this)

theorem en_tail_ge {t d : ℕ} {s g : ℝ} (ha : 0 < tf_a t d) (h : g ≤ |s - tf_P t d|) : |fac t d s| ≤ en_tail t d g := by
  rw [fac, pg, g1, en_tail, sum_mul, sum_mul]
  --> ⊢ |∑ i ∈ range 5, tf_q t d i * (s - tf_P t d) ^ i * Real.exp (-tf_a t d * (s - tf_P t d) ^ 2)| ≤ ∑ i ∈ range 5, |tf_q t d i| * √(max g 0 ^ 2 + 2 / tf_a t d) ^ i * Real.exp (-tf_a t d * max g 0 ^ 2)
  generalize s - tf_P t d = s, tf_a t d = a at *
  --> a : ℝ;  ha : 0 < a;  h : g ≤ |s|
  --> ⊢ |∑ i ∈ range 5, tf_q t d i * s ^ i * Real.exp (-a * s ^ 2)| ≤ ∑ i ∈ range 5, |tf_q t d i| * √(max g 0 ^ 2 + 2 / a) ^ i * Real.exp (-a * max g 0 ^ 2)
  have h1 : max g 0 ^ 2 ≤ s ^ 2 := by rw [← sq_abs s]; gcongr; /-> ⊢ max g 0 ≤ |s| -/ exact max_le h (abs_nonneg _)
  have h0 := sq_nonneg (max g 0)
  --> h0 : 0 ≤ max g 0 ^ 2
  generalize max g 0 ^ 2 = D at *
  --> D : ℝ;  h1 : D ≤ s ^ 2;  h0 : 0 ≤ D
  --> ⊢ … ≤ ∑ i ∈ range 5, |tf_q t d i| * √(D + 2 / a) ^ i * Real.exp (-a * D)
  have y0 : 0 ≤ a * (s ^ 2 - D) / 4 := by have := sub_nonneg.2 h1; /-> this : 0 ≤ s ^ 2 - D -/ positivity
  have : |s| ≤ √(D + 2 / a) * Real.exp (a * (s ^ 2 - D) / 4) := by
    refine abs_le_of_sq_le_sq' ?_ (by positivity) |> abs_le.2
    --> ⊢ s ^ 2 ≤ (√(D + 2 / a) * Real.exp (a * (s ^ 2 - D) / 4)) ^ 2
    rw [mul_pow, Real.sq_sqrt (by positivity), ← Real.exp_nat_mul]
    --> ⊢ s ^ 2 ≤ (D + 2 / a) * Real.exp (↑2 * (a * (s ^ 2 - D) / 4))
    grw [← Real.add_one_le_exp]
    --> ⊢ s ^ 2 ≤ (D + 2 / a) * (↑2 * (a * (s ^ 2 - D) / 4) + 1)
    have : (D + 2 / a) * ((2 : ℕ) * (a * (s ^ 2 - D) / 4) + 1) = s ^ 2 + 2 / a + 2 * (D * (a * (s ^ 2 - D) / 4)) := by
      push_cast; field_simp; /-> ⊢ (D * a + 2) * (2 * a * (s ^ 2 - D) + 4) = 4 * (a * s ^ 2 + 2) + D * 2 * a ^ 2 * (s ^ 2 - D) -/ ring
    linarith [mul_nonneg h0 y0, div_pos two_pos ha]
  refine (abs_sum_le_sum_abs _ _).trans (sum_le_sum fun k hk => ?_)
  --> k : ℕ;  hk : k ∈ range 5
  --> ⊢ |tf_q t d k * s ^ k * Real.exp (-a * s ^ 2)| ≤ |tf_q t d k| * √(D + 2 / a) ^ k * Real.exp (-a * D)
  have k4 : (k : ℝ) ≤ 4 := by exact_mod_cast Nat.lt_succ_iff.1 (mem_range.1 hk)
  rw [abs_mul, abs_mul, abs_pow, Real.abs_exp]
  --> ⊢ |tf_q t d k| * |s| ^ k * Real.exp (-a * s ^ 2) ≤ |tf_q t d k| * √(D + 2 / a) ^ k * Real.exp (-a * D)
  grw [this]
  --> ⊢ |tf_q t d k| * (√(D + 2 / a) * Real.exp (a * (s ^ 2 - D) / 4)) ^ k * Real.exp (-a * s ^ 2) ≤ …
  rw [mul_pow, ← mul_assoc, mul_assoc, ← Real.exp_nat_mul, ← Real.exp_add]
  --> ⊢ |tf_q t d k| * √(D + 2 / a) ^ k * Real.exp (↑k * (a * (s ^ 2 - D) / 4) + -a * s ^ 2) ≤ …
  gcongr; /-> ⊢ ↑k * (a * (s ^ 2 - D) / 4) + -a * s ^ 2 ≤ -a * D -/ nlinarith

theorem halve {f : ℝ → ℝ → ℝ} {s y : ℝ} (h : ∀ m r, |s - m| ≤ r → y ≤ f m r) (m r : ℝ) (hs : |s - m| ≤ r) :
    y ≤ max (f (m - r / 2) (r / 2)) (f (m + r / 2) (r / 2)) := by
  obtain ⟨_, _⟩ := abs_le.1 hs
  --> left✝ : -r ≤ s - m;  right✝ : s - m ≤ r
  rcases le_total s m with c | c
  --> c : s ≤ m
  · exact le_max_of_le_left (h _ _ (abs_le.2 ⟨by linarith, by linarith⟩))
  --> c : m ≤ s
  · exact le_max_of_le_right (h _ _ (abs_le.2 ⟨by linarith, by linarith⟩))

theorem fac_encl {t d : ℕ} (K : Knots (gr_k d) (gr_n d)) (ha : 0 < tf_a t d) (s : ℝ) :
    |fac t d s - av (gr_k d) (gr_n d) s fun i => en_v d i t| ≤ av (gr_k d) (gr_n d) s fun i => en_e d i t := by
  refine K.encl (g := fac t d) (g'' := pg 7 (tf_q2 t d) (tf_a t d) (tf_P t d))
    (g' := pg 6 (fun k => (if k < 4 then (k + 1) * tf_q t d (k + 1) else 0) - if k = 0 then 0 else 2 * tf_a t d * tf_q t d (k - 1)) (tf_a t d) (tf_P t d))
    (fun s => (pg_deriv _ _ s).congr_deriv ?_) (fun s => (pg_deriv _ _ s).congr_deriv ?_)
    (fun i hi s hs => ?_) (fun _ _ => le_max_left _ _) (fun h => ?_) fun h => ?_
  --> ⊢ (∑ k ∈ range 5, tf_q t d k * (↑k * (s - tf_P t d) ^ (k - 1) - 2 * tf_a t d * (s - tf_P t d) ^ (k + 1))) * g1 (tf_a t d) (tf_P t d) s = pg 6 (fun k => (if k < 4 then (↑k + 1) * tf_q t d (k + 1) else 0) - if k = 0 then 0 else 2 * tf_a t d * tf_q t d (k - 1)) (tf_a t d) (tf_P t d) s
  · rw [pg]; congr 1; simp [sum_range_succ]; ring
  --> ⊢ (∑ k ∈ range 6, ((if k < 4 then (↑k + 1) * tf_q t d (k + 1) else 0) - if k = 0 then 0 else 2 * tf_a t d * tf_q t d (k - 1)) * (↑k * (s - tf_P t d) ^ (k - 1) - 2 * tf_a t d * (s - tf_P t d) ^ (k + 1))) * g1 (tf_a t d) (tf_P t d) s = pg 7 (tf_q2 t d) (tf_a t d) (tf_P t d) s
  · rw [pg]; congr 1; simp [sum_range_succ, tf_q2]; ring
  --> i : ℕ;  hi : i < gr_n d;  hs : s ∈ Set.Icc (gr_k d i) (gr_k d (i + 1))
  --> ⊢ (gr_k d (i + 1) - gr_k d i) ^ 2 / 8 * |pg 7 (tf_q2 t d) (tf_a t d) (tf_P t d) s| ≤ min (en_e d i t) (en_e d (i + 1) t)
  · refine le_trans (b := en_cell t d i) (mul_le_mul_of_nonneg_left ?_ (by positivity)) (by simp [en_e, hi])
    --> ⊢ … ≤ en_8 t d (gr_k d i + (gr_k d (i + 1) - gr_k d i) / 2 - tf_P t d) ((gr_k d (i + 1) - gr_k d i) / 2)
    exact halve (f := en_4 t d) (halve (f := en_2 t d) (halve (f := en_sup t d) fun _ _ => en_sup_ge ha)) _ _
      (abs_le.2 ⟨by linarith [hs.1], by linarith [hs.2]⟩)
  --> h : s < gr_k d 0  ⊢ |fac t d s - fac t d (gr_k d 0)| ≤ en_e d 0 t
  · refine le_max_of_le_right (le_max_of_le_left ?_)
    --> ⊢ |fac t d s - fac t d (gr_k d 0)| ≤ if 0 = 0 then en_tail t d (tf_P t d - gr_k d 0) + |en_v d 0 t| else en_cell t d (0 - 1)
    rw [if_pos rfl]
    --> ⊢ |fac t d s - fac t d (gr_k d 0)| ≤ en_tail t d (tf_P t d - gr_k d 0) + |en_v d 0 t|
    exact (abs_sub _ _).trans (add_le_add (en_tail_ge ha (by linarith [neg_abs_le (s - tf_P t d)])) le_rfl)
  --> h : gr_k d (gr_n d) < s  ⊢ |fac t d s - fac t d (gr_k d (gr_n d))| ≤ en_e d (gr_n d) t
  · refine le_max_of_le_right (le_max_of_le_right ?_)
    --> ⊢ … ≤ if gr_n d < gr_n d then en_cell t d (gr_n d) else en_tail t d (gr_k d (gr_n d) - tf_P t d) + |en_v d (gr_n d) t|
    rw [if_neg (lt_irrefl _)]
    --> ⊢ |fac t d s - fac t d (gr_k d (gr_n d))| ≤ en_tail t d (gr_k d (gr_n d) - tf_P t d) + |en_v d (gr_n d) t|
    exact (abs_sub _ _).trans (add_le_add (en_tail_ge ha (by linarith [le_abs_self (s - tf_P t d)])) le_rfl)

theorem skip_zero {v j : ℕ} {t : ℝ} (h : tv_c v j = 0 → t = 0) : (if tv_z v j = 0 then 0 else t) = t :=
  ite_eq_right_iff.2 fun z => (h (of_not_not fun c => one_ne_zero ((if_neg fun k => c k.2).symm.trans z))).symm

def hmat (N : ℕ → ℕ → ℕ → ℝ) (p q : ℕ) : ℝ := ∑ i ∈ range (gr_n 0 + 1), ht_1 (pr_id p q 0) i *
  ∑ j ∈ range (gr_n 1 + 1), ht_1 (pr_id p q 1) j * ∑ l ∈ range (gr_n 2 + 1), ht_1 (pr_id p q 2) l * N i j l

theorem sym_table {f : ℕ → ℕ → ℝ} {T : ℕ → ℕ → ℝ} {n : ℕ} (hs : ∀ p q, f p q = f q p)
    (h : ∀ p < n, ∀ q ≤ p, f p q = T p q) : ∀ p < n, ∀ q < n, f p q = T (max p q) (min p q) := fun p hp q hq => by
  --> ⊢ f p q = T (max p q) (min p q)
  rcases le_total q p with c | c
  --> c : q ≤ p
  · rw [max_eq_left c, min_eq_right c, h p hp q c]
  --> c : p ≤ q
  · rw [max_eq_right c, min_eq_left c, hs, h q hq p c]

variable (Z : Zs.Facts) (F : Pot.Facts)
include F

theorem term_pos {v j d} (hj : j < tv_n v) (hd : d < 3) : 0 < tf_a (tv_t v j) d := (F.2.1 _ (by omega) j hj).2 d hd

theorem knots : ∀ d < 3, Knots (gr_k d) (gr_n d) := F.2.2.1

theorem slow_term {v j} (hj : j < tv_n v) :
    Slow fun x : Space => fac (tv_t v j) 0 (x 0) * fac (tv_t v j) 1 (x 1) * fac (tv_t v j) 2 (x 2) := by
  have h (d : Fin 3) : Slow fun x : Space => fac (tv_t v j) d (x d) := (trial_pg (term_pos F hj d.2)).slow.comp_real (by fun_prop)
  exact ((h 0).mul (h 1)).mul (h 2)

theorem slow_pot (v) : Slow (pot v) := Slow.sum _ fun _ hj => (slow_term F (mem_range.1 hj)).const_mul _

theorem listed {v} (hv : v < 4 + tl_n) {T : ℕ → ℝ} (h : ∀ j, tv_c v j = 0 → T j = 0) :
    ∑ j ∈ range (tv_n v), T j = ∑ a ∈ range (tv_m v), T (tv_L v a) := by
  obtain ⟨lt, one⟩ := F.2.2.2.2.2.1 v hv
  --> lt : ∀ a < tv_m v, tv_L v a < tv_n v
  --> one : ∀ j < tv_n v, (∑ a ∈ range (tv_m v), if tv_L v a = j then 1 else 0) = 1 ∨ tv_c v j = 0
  trans ∑ j ∈ range (tv_n v), ((∑ a ∈ range (tv_m v), if tv_L v a = j then 1 else 0 : ℕ) : ℝ) * T j
  --> ⊢ ∑ j ∈ range (tv_n v), T j = ∑ j ∈ range (tv_n v), ↑(∑ a ∈ range (tv_m v), if tv_L v a = j then 1 else 0) * T j
  · refine sum_congr rfl fun j hj => ?_
    --> j : ℕ;  hj : j ∈ range (tv_n v)  ⊢ T j = ↑(∑ a ∈ range (tv_m v), if tv_L v a = j then 1 else 0) * T j
    rcases one j (mem_range.1 hj) with e | e
    --> e : (∑ a ∈ range (tv_m v), if tv_L v a = j then 1 else 0) = 1
    · rw [e, Nat.cast_one, one_mul]
    --> e : tv_c v j = 0
    · rw [h j e, mul_zero]
  --> ⊢ ∑ j ∈ range (tv_n v), ↑(∑ a ∈ range (tv_m v), if tv_L v a = j then 1 else 0) * T j = ∑ a ∈ range (tv_m v), T (tv_L v a)
  · simp only [Nat.cast_sum, sum_mul]; rw [sum_comm]
    --> ⊢ ∑ y ∈ range (tv_m v), ∑ x ∈ range (tv_n v), ↑(if tv_L v y = x then 1 else 0) * T x = ∑ a ∈ range (tv_m v), T (tv_L v a)
    exact sum_congr rfl fun a ha => by simp [lt a (mem_range.1 ha)]

theorem pot_encl (v) (hv : v < 4 + tl_n) (x) : |pot v x - av3 gr_k gr_n x (en_N v 0)| ≤ av3 gr_k gr_n x fun i j l => en_N v 1 i j l - en_N v 2 i j l := by
  have := av3_encl (x := x) (knots F) (tv_n v) (tv_c v) (fun a d => fac (tv_t v a) d (co x d)) (fun a d i => en_v d i (tv_t v a))
    (fun a d i => en_e d i (tv_t v a)) fun a ha d => co_eq x d ▸ fac_encl (knots F d d.2) (term_pos F ha d.2) _
  refine le_trans (le_of_eq ?_) (this.trans_eq ?_)
  --> ⊢ … = |∑ a ∈ range (tv_n v), tv_c v a * (fac (tv_t v a) 0 (co x 0) * fac (tv_t v a) 1 (co x 1) * fac (tv_t v a) 2 (co x 2)) - av3 gr_k gr_n x fun i j l => ∑ a ∈ range (tv_n v), tv_c v a * en_v 0 i (tv_t v a) * en_v 1 j (tv_t v a) * en_v 2 l (tv_t v a)|
  · congr 3; ext i j l
    --> i j l : ℕ  ⊢ en_N v 0 i j l = …
    rw [listed F hv fun _ h => by simp [h]]
    --> ⊢ en_N v 0 i j l = ∑ a ∈ range (tv_m v), tv_c v (tv_L v a) * en_v 0 i (tv_t v (tv_L v a)) * en_v 1 j (tv_t v (tv_L v a)) * en_v 2 l (tv_t v (tv_L v a))
    exact sum_congr rfl fun a ha => by simp [en_xy, en_x, en_f, mem_range.1 ha]
  --> ⊢ (av3 gr_k gr_n x fun i j l => ∑ a ∈ range (tv_n v), (|tv_c v a| * (|en_v 0 i (tv_t v a)| + en_e 0 i (tv_t v a)) * (|en_v 1 j (tv_t v a)| + en_e 1 j (tv_t v a)) * (|en_v 2 l (tv_t v a)| + en_e 2 l (tv_t v a)) - |tv_c v a| * |en_v 0 i (tv_t v a)| * |en_v 1 j (tv_t v a)| * |en_v 2 l (tv_t v a)|)) = …
  · congr 1; ext i j l
    --> i j l : ℕ  ⊢ … = en_N v 1 i j l - en_N v 2 i j l
    rw [listed F hv fun _ h => by simp [h]]
    --> ⊢ ∑ a ∈ range (tv_m v), (|tv_c v (tv_L v a)| * (|en_v 0 i (tv_t v (tv_L v a))| + en_e 0 i (tv_t v (tv_L v a))) * (|en_v 1 j (tv_t v (tv_L v a))| + en_e 1 j (tv_t v (tv_L v a))) * (|en_v 2 l (tv_t v (tv_L v a))| + en_e 2 l (tv_t v (tv_L v a))) - |tv_c v (tv_L v a)| * |en_v 0 i (tv_t v (tv_L v a))| * |en_v 1 j (tv_t v (tv_L v a))| * |en_v 2 l (tv_t v (tv_L v a))|) = en_N v 1 i j l - en_N v 2 i j l
    simp only [en_N, ← sum_sub_distrib]
    --> ⊢ … = ∑ x ∈ range (tv_m v), (en_xy v 1 i j x * en_x v 1 2 l x - en_xy v 2 i j x * en_x v 2 2 l x)
    exact sum_congr rfl fun a ha => by simp [en_xy, en_x, en_f, mem_range.1 ha]

include Z

theorem pair_int {p q} (hp : p < z_M) (hq : q < z_M) (f : ℕ → ℝ → ℝ) (I : ℕ → ℕ → ℝ)
    (h : ∀ m, pr_d m < 3 → 0 < pr_a m → ∫ s, f (pr_d m) s * (pr_K m * g1 (pr_a m) (pr_P m) s) = I (pr_d m) m) :
    ∫ x : Space, f 0 (x 0) * f 1 (x 1) * f 2 (x 2) * (zg p x * zg q x) = I 0 (pr_id p q 0) * I 1 (pr_id p q 1) * I 2 (pr_id p q 2) := by
  have e (d) (hd : d < 3) : I d (pr_id p q d) = ∫ s, f d s * (g1 (z_a p) (z_X p d) s * g1 (z_a q) (z_X q d) s) := by
    obtain ⟨e, c⟩ := F.2.2.2.1 p hp q hq d hd
    --> e : pr_d (pr_id p q d) = d
    --> c : z_a (pr_p (pr_id p q d)) = z_a p ∧ z_X (pr_p (pr_id p q d)) d = z_X p d ∧ z_a (pr_q (pr_id p q d)) = z_a q ∧ z_X (pr_q (pr_id p q d)) d = z_X q d ∨ z_a (pr_p (pr_id p q d)) = z_a q ∧ z_X (pr_p (pr_id p q d)) d = z_X q d ∧ z_a (pr_q (pr_id p q d)) = z_a p ∧ z_X (pr_q (pr_id p q d)) d = z_X p d
    generalize pr_id p q d = m at *
    --> m : ℕ;  e : pr_d m = d
    --> c : z_a (pr_p m) = z_a p ∧ z_X (pr_p m) d = z_X p d ∧ z_a (pr_q m) = z_a q ∧ z_X (pr_q m) d = z_X q d ∨ z_a (pr_p m) = z_a q ∧ z_X (pr_p m) d = z_X q d ∧ z_a (pr_q m) = z_a p ∧ z_X (pr_q m) d = z_X p d
    --> ⊢ I d m = ∫ (s : ℝ), f d s * (g1 (z_a p) (z_X p d) s * g1 (z_a q) (z_X q d) s)
    subst e
    --> hd : pr_d m < 3
    --> c : z_a (pr_p m) = z_a p ∧ z_X (pr_p m) (pr_d m) = z_X p (pr_d m) ∧ z_a (pr_q m) = z_a q ∧ z_X (pr_q m) (pr_d m) = z_X q (pr_d m) ∨ z_a (pr_p m) = z_a q ∧ z_X (pr_p m) (pr_d m) = z_X q (pr_d m) ∧ z_a (pr_q m) = z_a p ∧ z_X (pr_q m) (pr_d m) = z_X p (pr_d m)
    --> ⊢ I (pr_d m) m = ∫ (s : ℝ), f (pr_d m) s * (g1 (z_a p) (z_X p (pr_d m)) s * g1 (z_a q) (z_X q (pr_d m)) s)
    have pos : 0 < pr_a m := by have := bpos Z hp; have := bpos Z hq; unfold pr_a; /-> this✝ : 0 < z_a p;  this : 0 < z_a q  ⊢ 0 < z_a (pr_p m) + z_a (pr_q m) -/ rcases c with c | c <;> linarith [c.1, c.2.2.1]
    rw [← h m hd pos]; congr 1; ext s; congr 1
    --> s : ℝ
    --> ⊢ pr_K m * g1 (pr_a m) (pr_P m) s = g1 (z_a p) (z_X p (pr_d m)) s * g1 (z_a q) (z_X q (pr_d m)) s
    refine (g1_mul pos.ne' s).symm.trans ?_
    --> ⊢ g1 (z_a (pr_p m)) (z_X (pr_p m) (pr_d m)) s * g1 (z_a (pr_q m)) (z_X (pr_q m) (pr_d m)) s = …
    rcases c with c | c <;> simp only [c, mul_comm]
  rw [e 0 (by simp), e 1 (by simp), e 2 (by simp), ← int_sep]
  --> ⊢ … = ∫ (x : Space), f 0 (x.ofLp 0) * (g1 (z_a p) (z_X p 0) (x.ofLp 0) * g1 (z_a q) (z_X q 0) (x.ofLp 0)) * (f 1 (x.ofLp 1) * (g1 (z_a p) (z_X p 1) (x.ofLp 1) * g1 (z_a q) (z_X q 1) (x.ofLp 1))) * (f 2 (x.ofLp 2) * (g1 (z_a p) (z_X p 2) (x.ofLp 2) * g1 (z_a q) (z_X q 2) (x.ofLp 2)))
  congr 1; ext x; simp only [zg, G_sep, g1]; /-> x : Space  ⊢ (long) -/ ring

theorem pot_mat (v) (hv : v ≠ 3 ∧ v < 4 + tl_n) : ∀ p < z_M, ∀ q < z_M, ∫ x, pot v x * (zg p x * zg q x) = pt_M v p q := by
  refine sym_table (T := pt_M0 v) (fun p q => by simp only [mul_comm (zg p _)]) fun p hp q hq => ?_
  --> p : ℕ;  hp : p < z_M;  q : ℕ;  hq : q ≤ p  ⊢ ∫ (x : Space), pot v x * (zg p x * zg q x) = pt_M0 v p q
  have hq' := hq.trans_lt hp
  --> hq' : q < z_M
  simp only [pot, pt_M0, hq.not_gt, hv.1, or_self, if_false]
  --> ⊢ ∫ (x : Space), (∑ x_1 ∈ range (tv_n v), tv_c v x_1 * (fac (tv_t v x_1) 0 (x.ofLp 0) * fac (tv_t v x_1) 1 (x.ofLp 1) * fac (tv_t v x_1) 2 (x.ofLp 2))) * (zg p x * zg q x) = ∑ j ∈ range (tv_n v), if tv_z v j = 0 then 0 else tv_c v j * (pt_2 (pr_id p q 0) (tu_u v j) * pt_2 (pr_id p q 1) (tu_u v j) * pt_2 (pr_id p q 2) (tu_u v j))
  rw [int_sum _ _ (fun j hj => (slow_term F hj).weight) ((btrial Z hp).rapid.mul_slow (btrial Z hq').slow)]
  --> ⊢ ∑ i ∈ range (tv_n v), tv_c v i * ∫ (x : Space), fac (tv_t v i) 0 (x.ofLp 0) * fac (tv_t v i) 1 (x.ofLp 1) * fac (tv_t v i) 2 (x.ofLp 2) * (zg p x * zg q x) = …
  exact sum_congr rfl fun j hj => by
    --> j : ℕ;  hj : j ∈ range (tv_n v)
    --> ⊢ tv_c v j * ∫ (x : Space), fac (tv_t v j) 0 (x.ofLp 0) * fac (tv_t v j) 1 (x.ofLp 1) * fac (tv_t v j) 2 (x.ofLp 2) * (zg p x * zg q x) = …
    rw [skip_zero fun h => by rw [h, zero_mul]]
    --> ⊢ tv_c v j * ∫ (x : Space), fac (tv_t v j) 0 (x.ofLp 0) * fac (tv_t v j) 1 (x.ofLp 1) * fac (tv_t v j) 2 (x.ofLp 2) * (zg p x * zg q x) = tv_c v j * (pt_2 (pr_id p q 0) (tu_u v j) * pt_2 (pr_id p q 1) (tu_u v j) * pt_2 (pr_id p q 2) (tu_u v j))
    rcases (F.2.2.2.2.2.2.1 v hv.2 j (mem_range.1 hj)).resolve_left hv.1 with e | e
    swap
    --> e : tv_c v j = 0
    · rw [e, zero_mul, zero_mul]
    --> e : tu_t (tu_u v j) = tv_t v j
    simp only [pt_2, e]
    --> ⊢ … = tv_c v j * (pt_1 (pr_id p q 0) (tv_t v j) * pt_1 (pr_id p q 1) (tv_t v j) * pt_1 (pr_id p q 2) (tv_t v j))
    exact congrArg _ (pair_int Z F hp hq' (fac (tv_t v j)) (fun _ m => pt_1 m (tv_t v j))
      fun m hd pos => pt_1_eq pos (term_pos F (mem_range.1 hj) hd))

theorem hat_mat (N) {p q} (hp : p < z_M) (hq : q < z_M) : ∫ x, av3 gr_k gr_n x N * (zg p x * zg q x) = hmat N p q := by
  have t1 := btrial Z hp; have t2 := btrial Z hq
  --> t1 : Trial (zg p);  t2 : Trial (zg q)
  simp only [av3, av, hmat, mul_sum, sum_mul]
  --> ⊢ ∫ (x : Space), ∑ x_1 ∈ range (gr_n 0 + 1), ∑ x_2 ∈ range (gr_n 1 + 1), ∑ i ∈ range (gr_n 2 + 1), hat (gr_k 0) (gr_n 0) x_1 (x.ofLp 0) * (hat (gr_k 1) (gr_n 1) x_2 (x.ofLp 1) * (hat (gr_k 2) (gr_n 2) i (x.ofLp 2) * N x_1 x_2 i)) * (zg p x * zg q x) = ∑ x ∈ range (gr_n 0 + 1), ∑ x_1 ∈ range (gr_n 1 + 1), ∑ i ∈ range (gr_n 2 + 1), ht_1 (pr_id p q 0) x * (ht_1 (pr_id p q 1) x_1 * (ht_1 (pr_id p q 2) i * N x x_1 i))
  rw [integral_finsetSum _ fun _ _ => by fun_prop]; refine sum_congr rfl fun i _ => ?_
  --> i : ℕ;  x✝ : i ∈ range (gr_n 0 + 1)
  --> ⊢ ∫ (a : Space), ∑ x ∈ range (gr_n 1 + 1), ∑ i_1 ∈ range (gr_n 2 + 1), hat (gr_k 0) (gr_n 0) i (a.ofLp 0) * (hat (gr_k 1) (gr_n 1) x (a.ofLp 1) * (hat (gr_k 2) (gr_n 2) i_1 (a.ofLp 2) * N i x i_1)) * (zg p a * zg q a) = ∑ x ∈ range (gr_n 1 + 1), ∑ i_1 ∈ range (gr_n 2 + 1), ht_1 (pr_id p q 0) i * (ht_1 (pr_id p q 1) x * (ht_1 (pr_id p q 2) i_1 * N i x i_1))
  rw [integral_finsetSum _ fun _ _ => by fun_prop]; refine sum_congr rfl fun j _ => ?_
  --> j : ℕ;  x✝ : j ∈ range (gr_n 1 + 1)
  --> ⊢ ∫ (a : Space), ∑ i_1 ∈ range (gr_n 2 + 1), hat (gr_k 0) (gr_n 0) i (a.ofLp 0) * (hat (gr_k 1) (gr_n 1) j (a.ofLp 1) * (… * N i j i_1)) * (zg p a * zg q a) = ∑ i_1 ∈ range (gr_n 2 + 1), ht_1 (pr_id p q 0) i * (ht_1 (pr_id p q 1) j * (ht_1 (pr_id p q 2) i_1 * N i j i_1))
  rw [integral_finsetSum _ fun _ _ => by fun_prop]; refine sum_congr rfl fun l _ => ?_
  --> l : ℕ;  x✝ : l ∈ range (gr_n 2 + 1)
  --> ⊢ ∫ (a : Space), hat (gr_k 0) (gr_n 0) i (a.ofLp 0) * (hat (gr_k 1) (gr_n 1) j (a.ofLp 1) * (hat (gr_k 2) (gr_n 2) l (a.ofLp 2) * N i j l)) * (zg p a * zg q a) = ht_1 (pr_id p q 0) i * (ht_1 (pr_id p q 1) j * (ht_1 (pr_id p q 2) l * N i j l))
  have := pair_int Z F hp hq (fun d => hat (gr_k d) (gr_n d) (if d = 0 then i else if d = 1 then j else l))
    (fun d m => ht_1 m (if d = 0 then i else if d = 1 then j else l)) fun m _ pos => ht_1_eq pos _
  norm_num at this
  --> this : ∫ (x : Space), hat (gr_k 0) (gr_n 0) i (x.ofLp 0) * hat (gr_k 1) (gr_n 1) j (x.ofLp 1) * hat (gr_k 2) (gr_n 2) l (x.ofLp 2) * (zg p x * zg q x) = ht_1 (pr_id p q 0) i * ht_1 (pr_id p q 1) j * ht_1 (pr_id p q 2) l
  rw [← mul_assoc, ← mul_assoc, ← this, ← integral_mul_const]
  --> ⊢ … = ∫ (a : Space), hat (gr_k 0) (gr_n 0) i (a.ofLp 0) * hat (gr_k 1) (gr_n 1) j (a.ofLp 1) * hat (gr_k 2) (gr_n 2) l (a.ofLp 2) * (zg p a * zg q a) * N i j l
  congr 1; ext x; /-> x : Space  ⊢ hat (gr_k 0) (gr_n 0) i (x.ofLp 0) * (hat (gr_k 1) (gr_n 1) j (x.ofLp 1) * (hat (gr_k 2) (gr_n 2) l (x.ofLp 2) * N i j l)) * (zg p x * zg q x) = hat (gr_k 0) (gr_n 0) i (x.ofLp 0) * hat (gr_k 1) (gr_n 1) j (x.ofLp 1) * hat (gr_k 2) (gr_n 2) l (x.ofLp 2) * (zg p x * zg q x) * N i j l -/ ring

end Cav
end
end

-- Module Ker
def Ker.Facts : Prop :=
  (((0 : ℝ) < (Numerics.«z_tau»)) ∧ (((Numerics.«z_tau») < (1 : ℝ)) ∧ (((0 : ℕ) < (Numerics.«s_n»)) ∧ (((0 : ℕ) < (Numerics.«r_n»)) ∧ (((Numerics.«s_a» (0 : ℕ)) + (Numerics.«r_b» (0 : ℕ))) = (0 : ℝ)))))) ∧
  ((∀ «j» : ℕ, «j» < (Numerics.«k_n») → ((0 : ℝ) ≤ (Numerics.«k_c» … (the rest restates the numerics in Lean)
section
/-! What the separable sums stand for, and the Coulomb energy in terms of Gaussians. -/
noncomputable section
open QM Finset Numerics
namespace Cav

def fe (j : ℕ) (x : Space) : ℝ :=
  g1 (f_a j 0) (f_P j 0) (x 0) * g1 (f_a j 1) (f_P j 1) (x 1) * (x 2 * g1 (f_a j 2) (f_P j 2) (x 2))

def ff (x : Space) : ℝ := ∑ j ∈ range f_n, f_c j * fe j x

def fq (j e d : ℕ) : ℝ → ℝ := pg 5 (f_q j e d) (f_a j d) (f_P j d)

theorem smooth_ff : ContDiff ℝ (⊤ : ℕ∞) ff := by unfold ff fe g1; /-> ⊢ ContDiff ℝ ↑⊤ fun x => ∑ j ∈ range f_n, f_c j * (Real.exp (-f_a j 0 * (x.ofLp 0 - f_P j 0) ^ 2) * Real.exp (-f_a j 1 * (x.ofLp 1 - f_P j 1) ^ 2) * (x.ofLp 2 * Real.exp (-f_a j 2 * (x.ofLp 2 - f_P j 2) ^ 2))) -/ fun_prop

theorem ff_odd (y) : ff (mirror y) = -ff y := by simp [ff, fe, g1, f_P]

theorem pd_ff (e : Fin 3) (x) : pd (unit e) ff x = ∑ j ∈ range f_n, f_c j * (fq j e 0 (x 0) * fq j e 1 (x 1) * fq j e 2 (x 2)) := by
  unfold ff fe g1
  --> ⊢ pd (unit e) (fun x => ∑ j ∈ range f_n, f_c j * (Real.exp (-f_a j 0 * (x.ofLp 0 - f_P j 0) ^ 2) * Real.exp (-f_a j 1 * (x.ofLp 1 - f_P j 1) ^ 2) * (x.ofLp 2 * Real.exp (-f_a j 2 * (x.ofLp 2 - f_P j 2) ^ 2)))) x = …
  rw [pd_sum _ fun _ _ => by fun_prop]
  --> ⊢ ∑ i ∈ range f_n, pd (unit e) (fun x => f_c i * (Real.exp (-f_a i 0 * (x.ofLp 0 - f_P i 0) ^ 2) * Real.exp (-f_a i 1 * (x.ofLp 1 - f_P i 1) ^ 2) * (x.ofLp 2 * Real.exp (-f_a i 2 * (x.ofLp 2 - f_P i 2) ^ 2)))) x = …
  refine sum_congr rfl fun j _ => ?_
  --> j : ℕ;  x✝ : j ∈ range f_n
  --> ⊢ pd (unit e) (fun x => f_c j * (Real.exp (-f_a j 0 * (x.ofLp 0 - f_P j 0) ^ 2) * Real.exp (-f_a j 1 * (x.ofLp 1 - f_P j 1) ^ 2) * (x.ofLp 2 * Real.exp (-f_a j 2 * (x.ofLp 2 - f_P j 2) ^ 2)))) x = …
  simp (disch := fun_prop) only [pd_const_mul, pd_mul, pd_exp, pd_pow, pd_sub, pd_const, pd_coord]
  fin_cases e <;> simp [fq, pg, g1, sum_range_succ, f_q, f_P, -mul_eq_mul_left_iff] <;> ring

theorem fq_mul {i j e d : ℕ} (h : f_a i d + f_a j d ≠ 0) (t) :
    pg 5 (f_qq i j e d) (f_a i d + f_a j d) (f_PP i j d) t = fq i e d t * fq j e d t := by
  have z (j) : f_q j e d 3 = 0 ∧ f_q j e d 4 = 0 := by simp [f_q]
  simp only [fq, pg]
  --> ⊢ (∑ k ∈ range 5, f_qq i j e d k * (t - f_PP i j d) ^ k) * g1 (f_a i d + f_a j d) (f_PP i j d) t = (∑ k ∈ range 5, f_q i e d k * (t - f_P i d) ^ k) * g1 (f_a i d) (f_P i d) t * ((∑ k ∈ range 5, f_q j e d k * (t - f_P j d) ^ k) * g1 (f_a j d) (f_P j d) t)
  rw [mul_mul_mul_comm, g1_mul h, ← f_PP, ← mul_assoc]
  --> ⊢ … = (… * ∑ k ∈ range 5, f_q j e d k * (t - f_P j d) ^ k) * Real.exp (-(f_a i d * f_a j d / (f_a i d + f_a j d)) * (f_P i d - f_P j d) ^ 2) * g1 (f_a i d + f_a j d) (f_PP i j d) t
  congr 1
  --> ⊢ ∑ k ∈ range 5, … = …
  simp [sum_range_succ, f_qq, f_sh, z]; ring

def U0 (y : Space) : ℝ := ∑ A ∈ range 12, nu_Z A * UA A (fun _ => 1) y

def vone (k : ℕ) (y : Space) : ℝ :=
  pot (4 + k) y - U0 y - ∑ A ∈ range 12, nu_Z A * ((1 - z_tau) / 272) * (1 / ‖y - pt (nu_X A)‖ ^ 2)

def wsr (y z : Space) : ℝ := ∑ j ∈ range s_n, s_c j * G (s_a j) z y

def rsr (y z : Space) : ℝ := ∑ j ∈ range r_n, r_d j * G (r_b j) z y

theorem G_symm (a y z) : G a y z = G a z y := by simp only [G, norm_sub_rev]

/-- Twice the energy of the difference between the electrons and the reference charges, at one scale. -/
def fl (k s : ℕ) (x : Config 34) : ℝ := ∑ i, ∑ j, G (k_a s) (x j) (x i) -
  2 * ∑ i, ∑ a ∈ range h_n, h_q k s a * G (k_a s) (pt (h_X a)) (x i) +
  ∑ a ∈ range h_n, ∑ b ∈ range h_n, h_q k s a * G (k_a s) (pt (h_X b)) (pt (h_X a)) * h_q k s b

theorem Z_nonneg (A) : 0 ≤ nu_Z A := by unfold nu_Z; /-> ⊢ 0 ≤ if A = 0 then 3 else if A < 5 then 6 else 1 -/ split_ifs <;> norm_num

theorem Z_sum : ∑ A ∈ range 12, nu_Z A = 34 := by norm_num [sum_range_succ, nu_Z]

variable (Z : Zs.Facts) (X : Fix.Facts) (F : Pot.Facts) (K : Ker.Facts)

section
include F

theorem pot_terms (v x) : pot v x = ∑ j ∈ range (tm_cnt (min v 4)), tm_c v j *
    (pg 5 (tm_q (min v 4) j 0) (tm_a (min v 4) j 0) (tm_P (min v 4) j 0) (x 0) *
     pg 5 (tm_q (min v 4) j 1) (tm_a (min v 4) j 1) (tm_P (min v 4) j 1) (x 1) *
     pg 5 (tm_q (min v 4) j 2) (tm_a (min v 4) j 2) (tm_P (min v 4) j 2) (x 2)) :=
  sum_congr rfl fun j hj => by
    --> ⊢ tv_c v j * (fac (tv_t v j) 0 (x.ofLp 0) * fac (tv_t v j) 1 (x.ofLp 1) * fac (tv_t v j) 2 (x.ofLp 2)) = tm_c v j * (pg 5 (tm_q (min v 4) j 0) (tm_a (min v 4) j 0) (tm_P (min v 4) j 0) (x.ofLp 0) * pg 5 (tm_q (min v 4) j 1) (tm_a (min v 4) j 1) (tm_P (min v 4) j 1) (x.ofLp 1) * pg 5 (tm_q (min v 4) j 2) (tm_a (min v 4) j 2) (tm_P (min v 4) j 2) (x.ofLp 2))
    have h := mem_range.1 hj
    --> h : j < tm_cnt (min v 4)
    unfold fac tf_q
    --> ⊢ tv_c v j * (pg 5 (fun k => tm_q (tm_s (tv_t v j)) (tv_t v j - tm_off (tm_s (tv_t v j))) 0 k) (tf_a (tv_t v j) 0) (tf_P (tv_t v j) 0) (x.ofLp 0) * pg 5 (fun k => tm_q (tm_s (tv_t v j)) (tv_t v j - tm_off (tm_s (tv_t v j))) 1 k) (tf_a (tv_t v j) 1) (tf_P (tv_t v j) 1) (x.ofLp 1) * pg 5 (fun k => tm_q (tm_s (tv_t v j)) (tv_t v j - tm_off (tm_s (tv_t v j))) 2 k) (tf_a (tv_t v j) 2) (tf_P (tv_t v j) 2) (x.ofLp 2)) = …
    simp only [tv_c, tv_n, tv_t, h, if_true, tf_a, tf_P, (F.2.1 (min v 4) (by omega) j h).1, Nat.add_sub_cancel_left]

theorem pot0 (x) : pot 0 x = ff x := by
  rw [pot_terms F]
  --> ⊢ ∑ j ∈ range (tm_cnt (min 0 4)), tm_c 0 j * (pg 5 (tm_q (min 0 4) j 0) (tm_a (min 0 4) j 0) (tm_P (min 0 4) j 0) (x.ofLp 0) * pg 5 (tm_q (min 0 4) j 1) (tm_a (min 0 4) j 1) (tm_P (min 0 4) j 1) (x.ofLp 1) * pg 5 (tm_q (min 0 4) j 2) (tm_a (min 0 4) j 2) (tm_P (min 0 4) j 2) (x.ofLp 2)) = ff x
  exact sum_congr rfl fun j _ => by simp [tm_c, tm_q, tm_a, tm_P, pg, f_q, fe, f_P]

theorem pot1 (x) : pot 1 x = pd (unit 2) ff x := by rw [pot_terms F, pd_ff]; /-> ⊢ ∑ j ∈ range (tm_cnt (min 1 4)), tm_c 1 j * (pg 5 (tm_q (min 1 4) j 0) (tm_a (min 1 4) j 0) (tm_P (min 1 4) j 0) (x.ofLp 0) * pg 5 (tm_q (min 1 4) j 1) (tm_a (min 1 4) j 1) (tm_P (min 1 4) j 1) (x.ofLp 1) * pg 5 (tm_q (min 1 4) j 2) (tm_a (min 1 4) j 2) (tm_P (min 1 4) j 2) (x.ofLp 2)) = ∑ j ∈ range f_n, f_c j * (fq j (↑2) 0 (x.ofLp 0) * fq j (↑2) 1 (x.ofLp 1) * fq j (↑2) 2 (x.ofLp 2)) -/ rfl

theorem pot2 (x) : pot 2 x = gradSq ff x := by
  let T (e j : ℕ) := f_c j * (fq j e 0 (x 0) * fq j e 1 (x 1) * fq j e 2 (x 2))
  have : gradSq ff x = ∑ e ∈ range 3, ∑ i ∈ range f_n, ∑ j ∈ range f_n, f_w i j * (T e i * T e j) := by
    have w (T : ℕ → ℝ) : ∑ i ∈ range f_n, ∑ j ∈ range f_n, f_w i j * (T i * T j) = ∑ i ∈ range f_n, ∑ j ∈ range f_n, T i * T j := by
      refine mul_left_cancel₀ two_ne_zero ?_
      --> ⊢ 2 * ∑ i ∈ range f_n, ∑ j ∈ range f_n, f_w i j * (T i * T j) = 2 * ∑ i ∈ range f_n, ∑ j ∈ range f_n, T i * T j
      rw [two_mul]; nth_rw 1 [sum_comm]
      --> ⊢ ∑ y ∈ range f_n, ∑ x ∈ range f_n, f_w x y * (T x * T y) + … = …
      simp only [← sum_add_distrib, mul_sum]
      --> ⊢ ∑ x ∈ range f_n, ∑ x_1 ∈ range f_n, (f_w x_1 x * (T x_1 * T x) + f_w x x_1 * (T x * T x_1)) = ∑ x ∈ range f_n, ∑ i ∈ range f_n, 2 * (T x * T i)
      exact sum_congr rfl fun i _ => sum_congr rfl fun j _ => by unfold f_w; /-> i : ℕ;  x✝¹ : i ∈ range f_n;  j : ℕ;  x✝ : j ∈ range f_n  ⊢ (if i < j then 2 else if j = i then 1 else 0) * (T j * T i) + (if j < i then 2 else if i = j then 1 else 0) * (T i * T j) = 2 * (T i * T j) -/ split_ifs <;> first | omega | ring
    simp only [w]
    --> ⊢ gradSq ff x = ∑ x ∈ range 3, ∑ i ∈ range f_n, ∑ j ∈ range f_n, T x i * T x j
    rw [sum_range]; /-> ⊢ gradSq ff x = ∑ i, ∑ i_1 ∈ range f_n, ∑ j ∈ range f_n, T (↑i) i_1 * T (↑i) j -/ simp only [gradSq, pd_ff, sq, sum_mul_sum, T]
  rw [this, ← sum_range_div_mod, ← sum_range_div_mod, pot_terms F]
  --> ⊢ ∑ j ∈ range (tm_cnt (min 2 4)), tm_c 2 j * (pg 5 (tm_q (min 2 4) j 0) (tm_a (min 2 4) j 0) (tm_P (min 2 4) j 0) (x.ofLp 0) * pg 5 (tm_q (min 2 4) j 1) (tm_a (min 2 4) j 1) (tm_P (min 2 4) j 1) (x.ofLp 1) * pg 5 (tm_q (min 2 4) j 2) (tm_a (min 2 4) j 2) (tm_P (min 2 4) j 2) (x.ofLp 2)) = ∑ p ∈ range (3 * f_n * f_n), f_w (p / f_n % f_n) (p % f_n) * (T (p / f_n / f_n) (p / f_n % f_n) * T (p / f_n / f_n) (p % f_n))
  refine sum_congr rfl fun j hj => ?_
  --> j : ℕ;  hj : j ∈ range (3 * f_n * f_n)
  --> ⊢ … = f_w (j / f_n % f_n) (j % f_n) * (T (j / f_n / f_n) (j / f_n % f_n) * T (j / f_n / f_n) (j % f_n))
  have n0 : 0 < f_n := Nat.pos_of_ne_zero fun h => by simp [h] at hj
  have m (d) (hd : d < 3) := fq_mul (e := j / f_n / f_n)
    (add_pos (F.1.1 (j / f_n % f_n) (Nat.mod_lt _ n0) d hd) (F.1.1 (j % f_n) (Nat.mod_lt _ n0) d hd)).ne'
  --> m : ∀ d < 3, ∀ (t : ℝ), pg 5 (f_qq (j / f_n % f_n) (j % f_n) (j / f_n / f_n) d) (f_a (j / f_n % f_n) d + f_a (j % f_n) d) (f_PP (j / f_n % f_n) (j % f_n) d) t = fq (j / f_n % f_n) (j / f_n / f_n) d t * fq (j % f_n) (j / f_n / f_n) d t
  unfold tm_q
  norm_num [tm_c, tm_a, tm_P]
  rw [m 0 (by simp), m 1 (by simp), m 2 (by simp)]; simp only [T]; ring

theorem pot3 (x) : pot 3 x = ∑ j ∈ range (z_n - z_J), z_v j * zg (z_J + j) x := by
  rw [pot_terms F]
  --> ⊢ ∑ j ∈ range (tm_cnt (min 3 4)), tm_c 3 j * (pg 5 (tm_q (min 3 4) j 0) (tm_a (min 3 4) j 0) (tm_P (min 3 4) j 0) (x.ofLp 0) * pg 5 (tm_q (min 3 4) j 1) (tm_a (min 3 4) j 1) (tm_P (min 3 4) j 1) (x.ofLp 1) * pg 5 (tm_q (min 3 4) j 2) (tm_a (min 3 4) j 2) (tm_P (min 3 4) j 2) (x.ofLp 2)) = …
  exact sum_congr rfl fun j _ => by simp [tm_c, tm_q, tm_a, tm_P, pg, zg, G_sep, g1]

theorem pot4 (k x) : pot (4 + k) x = ∑ s ∈ range k_n, k_c s * ∑ a ∈ range h_n, h_q k s a * G (k_a s) (pt (h_X a)) x -
    ∑ A ∈ range 12, nu_Z A * ∑ s ∈ range k_n, k_u s * G (k_a s) (pt (nu_X A)) x := by
  have : pot (4 + k) x = ∑ s ∈ range k_n, ∑ a ∈ range h_n,
      (k_c s * h_q k s a - if a < 12 then k_u s * nu_Z a else 0) * G (k_a s) (pt (h_X a)) x := by
    rw [pot_terms F, ← sum_range_div_mod, min_eq_right (by omega)]
    --> ⊢ ∑ j ∈ range (tm_cnt 4), tm_c (4 + k) j * (pg 5 (tm_q 4 j 0) (tm_a 4 j 0) (tm_P 4 j 0) (x.ofLp 0) * pg 5 (tm_q 4 j 1) (tm_a 4 j 1) (tm_P 4 j 1) (x.ofLp 1) * pg 5 (tm_q 4 j 2) (tm_a 4 j 2) (tm_P 4 j 2) (x.ofLp 2)) = ∑ p ∈ range (k_n * h_n), (k_c (p / h_n) * h_q k (p / h_n) (p % h_n) - if p % h_n < 12 then k_u (p / h_n) * nu_Z (p % h_n) else 0) * G (k_a (p / h_n)) (pt (h_X (p % h_n))) x
    refine sum_congr rfl fun j _ => ?_
    --> j : ℕ;  x✝ : j ∈ range (k_n * h_n)
    --> ⊢ … = (k_c (j / h_n) * h_q k (j / h_n) (j % h_n) - if j % h_n < 12 then k_u (j / h_n) * nu_Z (j % h_n) else 0) * G (k_a (j / h_n)) (pt (h_X (j % h_n))) x
    simp [tm_c, tm_q, tm_a, tm_P, pg, G_sep, g1, show ¬4 + k ≤ 1 by omega, show 4 + k ≠ 2 by omega, show 4 + k ≠ 3 by omega]
  simp only [this, sub_mul, sum_sub_distrib, mul_sum, mul_assoc]
  --> ⊢ ∑ x_1 ∈ range k_n, ∑ x_2 ∈ range h_n, k_c x_1 * (h_q k x_1 x_2 * G (k_a x_1) (pt (h_X x_2)) x) - ∑ x_1 ∈ range k_n, ∑ x_2 ∈ range h_n, (if x_2 < 12 then k_u x_1 * nu_Z x_2 else 0) * G (k_a x_1) (pt (h_X x_2)) x = ∑ x_1 ∈ range k_n, ∑ i ∈ range h_n, k_c x_1 * (h_q k x_1 i * G (k_a x_1) (pt (h_X i)) x) - ∑ x_1 ∈ range 12, ∑ i ∈ range k_n, nu_Z x_1 * (k_u i * G (k_a i) (pt (nu_X x_1)) x)
  congr 1
  --> ⊢ ∑ x_1 ∈ range k_n, ∑ x_2 ∈ range h_n, (if x_2 < 12 then k_u x_1 * nu_Z x_2 else 0) * G (k_a x_1) (pt (h_X x_2)) x = ∑ x_1 ∈ range 12, ∑ i ∈ range k_n, nu_Z x_1 * (k_u i * G (k_a i) (pt (nu_X x_1)) x)
  rw [sum_comm]; symm
  --> ⊢ … = ∑ y ∈ range h_n, ∑ x_1 ∈ range k_n, (if y < 12 then k_u x_1 * nu_Z y else 0) * G (k_a x_1) (pt (h_X y)) x
  refine sum_subset_zero_on_sdiff (range_mono F.1.2.2) (fun a ha => ?_) fun a ha => sum_congr rfl fun s _ => ?_
  --> a : ℕ;  ha : a ∈ range h_n \ range 12
  --> ⊢ ∑ x_1 ∈ range k_n, (if a < 12 then k_u x_1 * nu_Z a else 0) * G (k_a x_1) (pt (h_X a)) x = 0
  · simp [show ¬a < 12 by grind]
  --> a : ℕ;  ha : a ∈ range 12;  s : ℕ;  x✝ : s ∈ range k_n
  --> ⊢ nu_Z a * (k_u s * G (k_a s) (pt (nu_X a)) x) = (if a < 12 then k_u s * nu_Z a else 0) * G (k_a s) (pt (h_X a)) x
  · unfold h_X; simp only [mem_range.1 ha, if_true]; /-> ⊢ nu_Z a * (k_u s * G (k_a s) (pt (nu_X a)) x) = k_u s * nu_Z a * G (k_a s) (pt fun d => nu_X a d) x -/ ring

theorem tempered_ff : Tempered ff := by
  refine Tempered.sum _ fun j hj => ?_
  --> j : ℕ;  hj : j ∈ range f_n  ⊢ Tempered fun x => f_c j * fe j x
  have h (d : Fin 3) : Tempered fun x : Space => g1 (f_a j d) (f_P j d) (x d) :=
    (trial_g1 (F.1.1 j (mem_range.1 hj) d d.2)).tempered.comp (by fun_prop)
  exact (Tempered.const _).mul (((h 0).mul (h 1)).mul (Tempered.mul (by fun_prop) (h 2)))

theorem ff_le (x) : |ff x| ≤ f_max := by
  refine ((abs_sum_le_sum_abs _ _).trans (sum_le_sum fun j hj => ?_)).trans F.2.2.2.2.1
  --> j : ℕ;  hj : j ∈ range f_n  ⊢ |f_c j * fe j x| ≤ |f_c j| / (2 * √(f_a j 2))
  have p := F.1.1 j (mem_range.1 hj)
  --> p : ∀ d < 3, 0 < f_a j d
  have h (d) (hd : d < 3) (t) : |g1 (f_a j d) (f_P j d) t| ≤ 1 := by
    rw [g1, Real.abs_exp]; /-> ⊢ Real.exp (-f_a j d * (t - f_P j d) ^ 2) ≤ 1 -/ exact Real.exp_le_one_iff.2 (by nlinarith [p d hd, sq_nonneg (t - f_P j d)])
  have p2 := p 2 (by simp)
  --> p2 : 0 < f_a j 2
  have : |x 2 * g1 (f_a j 2) (f_P j 2) (x 2)| ≤ 1 / (2 * √(f_a j 2)) := by
    simp only [g1, f_P, if_true, sub_zero, abs_mul, Real.abs_exp]
    --> ⊢ |x.ofLp 2| * Real.exp (-f_a j 2 * x.ofLp 2 ^ 2) ≤ 1 / (2 * √(f_a j 2))
    rw [neg_mul, Real.exp_neg, ← div_eq_mul_inv, div_le_div_iff₀ (by positivity) (by positivity)]
    --> ⊢ |x.ofLp 2| * (2 * √(f_a j 2)) ≤ 1 * Real.exp (f_a j 2 * x.ofLp 2 ^ 2)
    have := sq_nonneg (√(f_a j 2) * |x 2| - 1)
    --> this : 0 ≤ (√(f_a j 2) * |x.ofLp 2| - 1) ^ 2
    rw [sub_sq, mul_pow, Real.sq_sqrt p2.le, sq_abs] at this
    --> this : 0 ≤ f_a j 2 * x.ofLp 2 ^ 2 - 2 * (√(f_a j 2) * |x.ofLp 2|) * 1 + 1 ^ 2
    linarith [Real.add_one_le_exp (f_a j 2 * x 2 ^ 2)]
  rw [fe, abs_mul, abs_mul, abs_mul]
  --> ⊢ |f_c j| * (|g1 (f_a j 0) (f_P j 0) (x.ofLp 0)| * |g1 (f_a j 1) (f_P j 1) (x.ofLp 1)| * |x.ofLp 2 * g1 (f_a j 2) (f_P j 2) (x.ofLp 2)|) ≤ |f_c j| / (2 * √(f_a j 2))
  grw [this, h 0 (by simp), h 1 (by simp)]
  --> ⊢ |f_c j| * (1 * 1 * (1 / (2 * √(f_a j 2)))) ≤ |f_c j| / (2 * √(f_a j 2))
  exact le_of_eq (by ring)

end

include K

theorem recip {y z : Space} (h : y ≠ z) : 0 < wsr y z ∧ 1 ≤ wsr y z * rsr y z := by
  obtain ⟨⟨-, -, n1, n2, e⟩, ⟨-, -, hs⟩, -, -, c, -⟩ := K
  --> n1 : 0 < s_n;  n2 : 0 < r_n;  e : s_a 0 + r_b 0 = 0
  --> hs : ∀ i < s_n, 0 < s_a i ∧ 0 < s_c i ∧ ∀ j < r_n, 0 ≤ s_a i + r_b j
  --> c : ∀ i < 8000, 1 - s_c 0 * r_d 0 ≤ k_P3 (k_g i) (k_g (i + 1)) 0 + ∑ k ∈ range 4, min 0 (k_P3 (k_g i) (k_g (i + 1)) (k + 1))
  refine ⟨sum_pos (fun i hi => mul_pos (hs i (mem_range.1 hi)).2.1 G_pos) (nonempty_range_iff.2 n1.ne'), ?_⟩
  --> ⊢ 1 ≤ wsr y z * rsr y z
  have := (Minorant.sum fun i hi => .sum fun j hj => minorant_gaussian (r₀ := k_g 0) (n := 4)
    (s_c i * r_d j - if i = 0 ∧ j = 0 then s_c i * r_d j else 0) ((hs i hi).2.2 j hj)).le (x := ‖y - z‖) c
    (by simp) (by simp [k_g]) (norm_sub_pos_iff.2 h) (by simp [k_g]) (.inl (by simp [k_g]))
  --> this : 1 - s_c 0 * r_d 0 ≤ ∑ j ∈ range s_n, ∑ j_1 ∈ range r_n, (s_c j * r_d j_1 - if j = 0 ∧ j_1 = 0 then s_c j * r_d j_1 else 0) * Real.exp (-(s_a j + r_b j_1) * ‖y - z‖ ^ 2)
  simp only [sub_mul, sum_sub_distrib, ite_and, ite_mul, zero_mul, sum_ite_irrel, sum_const_zero, sum_ite_eq', mem_range,
    n1, n2, if_true, e, neg_zero, Real.exp_zero, mul_one, sub_le_sub_iff_right] at this
  --> this : 1 ≤ ∑ x ∈ range s_n, ∑ x_1 ∈ range r_n, s_c x * r_d x_1 * Real.exp (-(s_a x + r_b x_1) * ‖y - z‖ ^ 2)
  refine this.trans_eq ?_
  --> ⊢ ∑ x ∈ range s_n, ∑ x_1 ∈ range r_n, s_c x * r_d x_1 * Real.exp (-(s_a x + r_b x_1) * ‖y - z‖ ^ 2) = wsr y z * rsr y z
  rw [wsr, rsr, sum_mul_sum]
  --> ⊢ … = ∑ i ∈ range s_n, ∑ j ∈ range r_n, s_c i * G (s_a i) z y * (r_d j * G (r_b j) z y)
  refine sum_congr rfl fun i _ => sum_congr rfl fun j _ => ?_
  --> i : ℕ;  x✝¹ : i ∈ range s_n;  j : ℕ;  x✝ : j ∈ range r_n
  --> ⊢ s_c i * r_d j * Real.exp (-(s_a i + r_b j) * ‖y - z‖ ^ 2) = s_c i * G (s_a i) z y * (r_d j * G (r_b j) z y)
  simp only [G, neg_add, add_mul, Real.exp_add]; /-> ⊢ s_c i * r_d j * (Real.exp (-s_a i * ‖y - z‖ ^ 2) * Real.exp (-r_b j * ‖y - z‖ ^ 2)) = s_c i * Real.exp (-s_a i * ‖y - z‖ ^ 2) * (r_d j * Real.exp (-r_b j * ‖y - z‖ ^ 2)) -/ ring

theorem rep_ge {y z : Space} (h : y ≠ z) : -0.000000001 + ∑ s ∈ range k_n, k_c s * G (k_a s) z y + wsr y z ≤ 1 / ‖y - z‖ ∨
    ¬Pot.Facts := by
  refine or_iff_not_imp_right.2 fun F => ?_
  --> F : ¬¬Pot.Facts  ⊢ -1e-9 + ∑ s ∈ range k_n, k_c s * G (k_a s) z y + wsr y z ≤ 1 / ‖y - z‖
  replace F := of_not_not F
  --> F : Pot.Facts
  have := (((minorant_poles (r₀ := k_g 0) (n := 4) 0 1 (by simp)).add (.sum fun j hj => minorant_gaussian (-k_c j) (F.1.2.1 j hj).le)).add
    (.sum fun j hj => minorant_gaussian (-s_c j) (K.2.1.2.2 j hj).1.le)).le (x := ‖y - z‖) K.2.2.1
    (by simp) (by simp [k_g]) (norm_sub_pos_iff.2 h) (by simp [k_g]) (.inl (by simp [k_g]))
  --> this : -1e-9 ≤ 0 / ‖y - z‖ ^ 2 + 1 / ‖y - z‖ + ∑ j ∈ range k_n, -k_c j * Real.exp (-k_a j * ‖y - z‖ ^ 2) + ∑ j ∈ range s_n, -s_c j * Real.exp (-s_a j * ‖y - z‖ ^ 2)
  simp only [wsr, G, neg_mul, sum_neg_distrib, zero_div] at this ⊢
  --> this : -1e-9 ≤ 0 + 1 / ‖y - z‖ + -∑ x ∈ range k_n, k_c x * Real.exp (-(k_a x * ‖y - z‖ ^ 2)) + -∑ x ∈ range s_n, s_c x * Real.exp (-(s_a x * ‖y - z‖ ^ 2))
  --> ⊢ -1e-9 + ∑ x ∈ range k_n, k_c x * Real.exp (-(k_a x * ‖y - z‖ ^ 2)) + ∑ x ∈ range s_n, s_c x * Real.exp (-(s_a x * ‖y - z‖ ^ 2)) ≤ 1 / ‖y - z‖
  linarith

include Z X F

theorem att_le {A} (hA : A < 12) {y : Space} (h : y ≠ pt (nu_X A)) : nu_Z A / ‖y - pt (nu_X A)‖ ≤ nu_Z A * k_B +
    nu_Z A * ∑ s ∈ range k_n, k_u s * G (k_a s) (pt (nu_X A)) y + nu_Z A * UA A (fun _ => 1) y +
    nu_Z A * ((1 - z_tau) / 272) * (1 / ‖y - pt (nu_X A)‖ ^ 2) := by
  have := (((minorant_poles (r₀ := k_g 0) (n := 4) ((1 - z_tau) / 272) (-1) (.inl (by linarith [K.1.2.1]))).add
    (.sum fun j hj => minorant_gaussian (k_u j) (F.1.2.1 j hj).le)).add
    (.sum fun j hj => minorant_gaussian (u_c j) (K.2.1.2.1 j hj).le)).le (x := ‖y - pt (nu_X A)‖) K.2.2.2.1
    (by simp) (by simp [k_g]) (norm_sub_pos_iff.2 h) (by simp [k_g]) (.inl (by simp [k_g]))
  --> this : -k_B ≤ (1 - z_tau) / 272 / ‖y - pt (nu_X A)‖ ^ 2 + -1 / ‖y - pt (nu_X A)‖ + ∑ j ∈ range k_n, k_u j * Real.exp (-k_a j * ‖y - pt (nu_X A)‖ ^ 2) + ∑ j ∈ range u_n, u_c j * Real.exp (-u_a j * ‖y - pt (nu_X A)‖ ^ 2)
  have := mul_le_mul_of_nonneg_left this (Z_nonneg A)
  --> this : nu_Z A * -k_B ≤ nu_Z A * (… + …)
  simp only [G, UA, mul_one]
  --> ⊢ nu_Z A / ‖y - pt (nu_X A)‖ ≤ nu_Z A * k_B + nu_Z A * ∑ s ∈ range k_n, k_u s * Real.exp (-k_a s * ‖y - pt (nu_X A)‖ ^ 2) + nu_Z A * ∑ k ∈ range u_n, u_c k * Real.exp (-u_a k * ‖y - pt (nu_X A)‖ ^ 2) + …
  linear_combination this

theorem UA_le {A} (hA : A < 12) (y) : nu_Z A * UA A (fun k => 1 + u_s A k) y ≤ ∑ k ∈ range u_n, (1 + u_s A k) * u_w A k * zg (u_id A k) y := by
  rw [UA, mul_sum]
  --> ⊢ ∑ i ∈ range u_n, nu_Z A * (u_c i * (1 + u_s A i) * G (u_a i) (pt (nu_X A)) y) ≤ …
  refine sum_le_sum fun k hk => ?_
  --> k : ℕ;  hk : k ∈ range u_n
  --> ⊢ nu_Z A * (u_c k * (1 + u_s A k) * G (u_a k) (pt (nu_X A)) y) ≤ (1 + u_s A k) * u_w A k * zg (u_id A k) y
  obtain ⟨c0, s0, -, lt, -⟩ := X.2.2.1 A hA k (mem_range.1 hk)
  --> c0 : 0 ≤ u_c k;  s0 : 0 < u_s A k;  lt : z_a (u_id A k) < u_a k
  simp only [u_w, mul_assoc, ← nsq_pt, zg, mul_left_comm (1 + u_s A k) (nu_Z A), mul_left_comm (1 + u_s A k) (u_c k)]
  --> ⊢ nu_Z A * (u_c k * ((1 + u_s A k) * G (u_a k) (pt (nu_X A)) y)) ≤ nu_Z A * (u_c k * ((1 + u_s A k) * (Real.exp (u_a k * z_a (u_id A k) / (u_a k - z_a (u_id A k)) * ‖pt (nu_X A) - pt (z_X (u_id A k))‖ ^ 2) * G (z_a (u_id A k)) (pt (z_X (u_id A k))) y)))
  refine mul_le_mul_of_nonneg_left (mul_le_mul_of_nonneg_left (mul_le_mul_of_nonneg_left ?_ (by linarith)) c0) (Z_nonneg A)
  --> ⊢ G (u_a k) (pt (nu_X A)) y ≤ … * …
  have e := G_mul (a := u_a k) (b := -z_a (u_id A k)) (A := pt (nu_X A)) (B := pt (z_X (u_id A k))) (by linarith) y
  --> e : G (u_a k) (pt (nu_X A)) y * G (-z_a (u_id A k)) (pt (z_X (u_id A k))) y = Real.exp (-(u_a k * -z_a (u_id A k) / (u_a k + -z_a (u_id A k))) * ‖pt (nu_X A) - pt (z_X (u_id A k))‖ ^ 2) * G (u_a k + -z_a (u_id A k)) (productCentre (u_a k) (pt (nu_X A)) (-z_a (u_id A k)) (pt (z_X (u_id A k)))) y
  simp only [G, ← Real.exp_add, Real.exp_eq_exp, Real.exp_le_exp, ← sub_eq_add_neg, mul_neg, neg_div] at e ⊢
  --> e : -u_a k * ‖y - pt (nu_X A)‖ ^ 2 + - -z_a (u_id A k) * ‖y - pt (z_X (u_id A k))‖ ^ 2 = - -(u_a k * z_a (u_id A k) / (u_a k - z_a (u_id A k))) * … + -(u_a k - z_a (u_id A k)) * ‖y - productCentre (u_a k) (pt (nu_X A)) (-z_a (u_id A k)) (pt (z_X (u_id A k)))‖ ^ 2
  --> ⊢ -u_a k * ‖y - pt (nu_X A)‖ ^ 2 ≤ … * … + -z_a (u_id A k) * ‖y - pt (z_X (u_id A k))‖ ^ 2
  linarith [mul_nonneg (sub_pos.2 lt).le (sq_nonneg ‖y - productCentre (u_a k) (pt (nu_X A)) (-z_a (u_id A k)) (pt (z_X (u_id A k)))‖)]

theorem pot_ge (k : ℕ) : ∀ᵐ x : Config 34, h_E k + tot (vone k) x + ∑ i, ∑ j ∈ Iio i, wsr (x i) (x j) +
    (∑ s ∈ range k_n, k_c s * fl k s x) / 2 ≤ (molecule 34 17 nuclei).potential x := by
  filter_upwards [ae_distinct, ae_all_iff.2 fun i : Fin 34 => ae_all_iff.2 fun A : ℕ =>
    ae_particle (volume.ae_ne (pt (nu_X A))) i] with x hx hn
  --> x : Config 34;  hx : ∀ (i j : Fin 34), i ≠ j → x i ≠ x j
  --> hn : ∀ (i : Fin 34) (i_1 : ℕ), x i ≠ pt (nu_X i_1)
  have r := sum_le_sum (s := univ) fun i _ => sum_le_sum (s := Iio i) fun j hj =>
    (rep_ge K (hx i j (mem_Iio.1 hj).ne')).resolve_right (not_not.2 F)
  --> r : ∑ i, ∑ i_1 < i, (-1e-9 + ∑ s ∈ range k_n, k_c s * G (k_a s) (x i_1) (x i) + wsr (x i) (x i_1)) ≤ ∑ i, ∑ i_1 < i, 1 / ‖x i - x i_1‖
  have a := sum_le_sum (s := univ) fun i _ => sum_le_sum (s := range 12) fun A hA => att_le Z X F K (mem_range.1 hA) (hn i A)
  --> a : ∑ i, ∑ i_1 ∈ range 12, nu_Z i_1 / ‖x i - pt (nu_X i_1)‖ ≤ ∑ i, ∑ i_1 ∈ range 12, (nu_Z i_1 * k_B + nu_Z i_1 * ∑ s ∈ range k_n, k_u s * G (k_a s) (pt (nu_X i_1)) (x i) + nu_Z i_1 * UA i_1 (fun x => 1) (x i) + nu_Z i_1 * ((1 - z_tau) / 272) * (1 / ‖x i - pt (nu_X i_1)‖ ^ 2))
  have cnt : ∑ i : Fin 34, ∑ j ∈ Iio i, (-0.000000001 : ℝ) = -(561 * 0.000000001) := by
    simp only [sum_const, Fin.card_Iio, ← sum_smul, show ∑ i : Fin 34, (i : ℕ) = 561 by decide]; /-> ⊢ 561 • -1e-9 = -(561 * 1e-9) -/ norm_num
  have f : ∑ i, ∑ j ∈ Iio i, ∑ s ∈ range k_n, k_c s * G (k_a s) (x j) (x i) = (∑ s ∈ range k_n, k_c s * fl k s x) / 2 +
      ∑ i, ∑ s ∈ range k_n, k_c s * ∑ a ∈ range h_n, h_q k s a * G (k_a s) (pt (h_X a)) (x i) -
      (nu_E - 561 * 0.000000001 - 34 * (34 * k_B) - h_E k) := by
    simp only [sum_comm (s := Iio _)]
    --> ⊢ ∑ x_1, ∑ y ∈ range k_n, ∑ x_2 < x_1, k_c y * G (k_a y) (x x_2) (x x_1) = …
    rw [h_E, sub_sub_cancel, sum_comm (s := univ), sum_comm (s := univ), sum_div, ← sum_add_distrib, ← sum_sub_distrib]
    --> ⊢ ∑ y ∈ range k_n, ∑ x_1, … = ∑ x_1 ∈ range k_n, (k_c x_1 * fl k x_1 x / 2 + ∑ x_2, k_c x_1 * ∑ a ∈ range h_n, h_q k x_1 a * G (k_a x_1) (pt (h_X a)) (x x_2) - k_c x_1 * (17 + (∑ i ∈ range h_n, ∑ j ∈ range h_n, h_q k x_1 i * Real.exp (-k_a x_1 * ((h_X i 0 - h_X j 0) ^ 2 + (h_X i 1 - h_X j 1) ^ 2 + (h_X i 2 - h_X j 2) ^ 2)) * h_q k x_1 j) / 2))
    refine sum_congr rfl fun s _ => ?_
    --> s : ℕ;  x✝ : s ∈ range k_n
    --> ⊢ ∑ x_1, ∑ x_2 < x_1, k_c s * G (k_a s) (x x_2) (x x_1) = k_c s * fl k s x / 2 + ∑ x_1, k_c s * ∑ a ∈ range h_n, h_q k s a * G (k_a s) (pt (h_X a)) (x x_1) - k_c s * (17 + (∑ i ∈ range h_n, ∑ j ∈ range h_n, h_q k s i * Real.exp (-k_a s * …) * h_q k s j) / 2)
    have := Kernel.sum_pairs (fun i j => G (k_a s) (x j) (x i)) fun i j => G_symm _ _ _
    --> this : ∑ i, ∑ j, G (k_a s) (x j) (x i) = 2 * ∑ i, ∑ j < i, G (k_a s) (x j) (x i) + ∑ i, G (k_a s) (x i) (x i)
    have d : ∑ i, G (k_a s) (x i) (x i) = 34 := by simp [G]
    simp only [fl, this, d]
    --> ⊢ … = k_c s * (2 * ∑ i, ∑ j < i, G (k_a s) (x j) (x i) + 34 - 2 * ∑ i, ∑ a ∈ range h_n, h_q k s a * G (k_a s) (pt (h_X a)) (x i) + ∑ a ∈ range h_n, ∑ b ∈ range h_n, h_q k s a * G (k_a s) (pt (h_X b)) (pt (h_X a)) * h_q k s b) / 2 + … - …
    simp only [G, nsq_pt, ← mul_sum]; ring
  have v : tot (vone k) x = _ := sum_congr rfl fun i _ => by rw [vone, pot4 F, U0]
  --> v : tot (vone k) x = ∑ i, (∑ s ∈ range k_n, k_c s * ∑ a ∈ range h_n, h_q k s a * G (k_a s) (pt (h_X a)) (x i) - ∑ A ∈ range 12, nu_Z A * ∑ s ∈ range k_n, k_u s * G (k_a s) (pt (nu_X A)) (x i) - ∑ A ∈ range 12, nu_Z A * UA A (fun x => 1) (x i) - ∑ A ∈ range 12, nu_Z A * ((1 - z_tau) / 272) * (1 / ‖x i - pt (nu_X A)‖ ^ 2))
  simp only [molecule, coulomb, nuclei_eq, sum_nucleiOf, nuclearRepulsion_nucleiOf]
  --> ⊢ … ≤ ∑ x_1, (∑ j < x_1, 1 / ‖x x_1 - x j‖ - ∑ x_2 ∈ range 12, nu_Z x_2 / ‖x x_1 - !₂[nu_X x_2 0, nu_X x_2 1, nu_X x_2 2]‖) + ∑ a ∈ range 12, ∑ b ∈ range a, nu_Z a * nu_Z b / √(∑ k ∈ range 3, (nu_X a k - nu_X b k) ^ 2)
  change _ ≤ ∑ i, (_ - ∑ A ∈ range 12, nu_Z A / ‖x i - pt (nu_X A)‖) + nu_E
  --> ⊢ … ≤ ∑ i, (∑ j < i, 1 / ‖x i - x j‖ - ∑ A ∈ range 12, nu_Z A / ‖x i - pt (nu_X A)‖) + nu_E
  simp only [sum_add_distrib, sum_sub_distrib, cnt, ← sum_mul, Z_sum] at r a v ⊢
  --> r : -(561 * 1e-9) + ∑ x_1, ∑ x_2 < x_1, ∑ s ∈ range k_n, k_c s * G (k_a s) (x x_2) (x x_1) + ∑ x_1, ∑ x_2 < x_1, wsr (x x_1) (x x_2) ≤ ∑ i, ∑ i_1 < i, 1 / ‖x i - x i_1‖
  --> a : … ≤ (∑ i, 34) * k_B + ∑ x_1, ∑ x_2 ∈ range 12, nu_Z x_2 * ∑ s ∈ range k_n, k_u s * G (k_a s) (pt (nu_X x_2)) (x x_1) + ∑ x_1, ∑ x_2 ∈ range 12, nu_Z x_2 * UA x_2 (fun x => 1) (x x_1) + ∑ x_1, ∑ x_2 ∈ range 12, nu_Z x_2 * ((1 - z_tau) / 272) * (1 / ‖x x_1 - pt (nu_X x_2)‖ ^ 2)
  --> v : tot (vone k) x = ∑ x_1, ∑ s ∈ range k_n, k_c s * ∑ a ∈ range h_n, h_q k s a * G (k_a s) (pt (h_X a)) (x x_1) - ∑ x_1, ∑ A ∈ range 12, nu_Z A * ∑ s ∈ range k_n, k_u s * G (k_a s) (pt (nu_X A)) (x x_1) - ∑ x_1, ∑ A ∈ range 12, nu_Z A * UA A (fun x => 1) (x x_1) - ∑ x_1, ∑ A ∈ range 12, nu_Z A * ((1 - z_tau) / 272) * (1 / ‖x x_1 - pt (nu_X A)‖ ^ 2)
  --> ⊢ … ≤ ∑ x_1, ∑ j < x_1, 1 / ‖x x_1 - x j‖ - ∑ x_1, ∑ A ∈ range 12, nu_Z A / ‖x x_1 - pt (nu_X A)‖ + nu_E
  rw [show ∑ _i : Fin 34, (34 : ℝ) = 34 * 34 by simp] at a
  --> a : … ≤ 34 * 34 * k_B + … + … + …
  linarith

end Cav
end
end

-- Module One
def One.Facts : Prop :=
  (((0 : ℝ) < (Numerics.«on_th»)) ∧ (((0 : ℝ) < (Numerics.«on_e0»)) ∧ (∀ «k» : ℕ, «k» < (Numerics.«tl_n») → (∀ «i» : ℕ, «i» < ((Numerics.«gr_n» (0 : ℕ)) + (1 : ℕ)) → (∀ «j» : ℕ, «j» < ((Numerics.«gr_n» (1 : ℕ)) + (1 : ℕ)) → (∀ «l» : ℕ, «l» < ((Numerics.«gr_n» (2 : ℕ)) + (1 : … (the rest restates the numerics in Lean)
section
/-! The one-electron form lies above a finite matrix. -/
set_option maxHeartbeats 400000
noncomputable section
open QM Finset Numerics
namespace Cav

def vsm (k : ℕ) (x : Space) : ℝ :=
  pot (4 + k) x - tl_e k * pot 0 x + 2 * tl_p k * pot 1 x - tl_r k * pot 2 x - on_mu k

def vall (k : ℕ) (x : Space) : ℝ := vone k x - tiltV ff (tl_e k) (tl_p k) (tl_r k) x

structure Base : Prop where
  Z : Zs.Facts
  B : Blk.Facts
  X : Fix.Facts
  P : Pot.Facts
  K : Ker.Facts
  O : One.Facts

theorem trunc_all {d m : ℕ} {F : ℕ → ℝ} {B : ℝ} (h : ∀ i < gr_n d + 1, |F i| ≤ B) : |∑ i ∈ range (gr_n d + 1), ht_1 m i * F i| ≤ ht_all d m * B := by
  rw [ht_all, sum_mul]
  --> ⊢ |∑ i ∈ range (gr_n d + 1), ht_1 m i * F i| ≤ ∑ i ∈ range (gr_n d + 1), |ht_1 m i| * B
  exact (abs_sum_le_sum_abs _ _).trans (sum_le_sum fun i hi => by rw [abs_mul]; gcongr; /-> i : ℕ;  hi : i ∈ range (gr_n d + 1)  ⊢ |F i| ≤ B -/ exact h i (mem_range.1 hi))

theorem trunc_err {d m : ℕ} {F F' : ℕ → ℝ} {B e : ℝ} (r : ht_lo m + ht_n m ≤ gr_n d + 1) (h : ∀ i < gr_n d + 1, |F i| ≤ B)
    (e0 : 0 ≤ e) (he : ∀ i < ht_n m, |F (ht_lo m + i) - F' (ht_lo m + i)| ≤ e) :
    |∑ i ∈ range (gr_n d + 1), ht_1 m i * F i - ∑ i ∈ range (ht_n m), ht_1 m (ht_lo m + i) * F' (ht_lo m + i)| ≤ ht_out d m * B + ht_all d m * e := by
  have s (f : ℕ → ℝ) : ∑ i ∈ range (ht_n m), f (ht_lo m + i) = ∑ i ∈ range (gr_n d + 1), if i ∈ Ico (ht_lo m) (ht_lo m + ht_n m) then f i else 0 := by
    rw [sum_ite_mem, inter_eq_right.2 fun i hi => mem_range.2 ((mem_Ico.1 hi).2.trans_le r), sum_Ico_eq_sum_range, Nat.add_sub_cancel_left]
  rw [ht_out, ht_all, s fun i => ht_1 m i * F' i, s fun i => |ht_1 m i|, ← sum_sub_distrib, ← sum_sub_distrib, sum_mul, sum_mul, ← sum_add_distrib]
  --> ⊢ |∑ x ∈ range (gr_n d + 1), (ht_1 m x * F x - if x ∈ Ico (ht_lo m) (ht_lo m + ht_n m) then ht_1 m x * F' x else 0)| ≤ ∑ x ∈ range (gr_n d + 1), ((|ht_1 m x| - if x ∈ Ico (ht_lo m) (ht_lo m + ht_n m) then |ht_1 m x| else 0) * B + |ht_1 m x| * e)
  refine (abs_sum_le_sum_abs _ _).trans (sum_le_sum fun i hi => ?_)
  --> i : ℕ;  hi : i ∈ range (gr_n d + 1)
  --> ⊢ |ht_1 m i * F i - if i ∈ Ico (ht_lo m) (ht_lo m + ht_n m) then ht_1 m i * F' i else 0| ≤ (|ht_1 m i| - if i ∈ Ico (ht_lo m) (ht_lo m + ht_n m) then |ht_1 m i| else 0) * B + |ht_1 m i| * e
  have a := h i (mem_range.1 hi)
  --> a : |F i| ≤ B
  split_ifs with c
  --> c : i ∈ Ico (ht_lo m) (ht_lo m + ht_n m)
  --> ⊢ |ht_1 m i * F i - ht_1 m i * F' i| ≤ (|ht_1 m i| - |ht_1 m i|) * B + |ht_1 m i| * e
  · obtain ⟨c1, c2⟩ := mem_Ico.1 c
    --> c1 : ht_lo m ≤ i;  c2 : i < ht_lo m + ht_n m
    have b := he (i - ht_lo m) (by omega)
    --> b : |F (ht_lo m + (i - ht_lo m)) - F' (ht_lo m + (i - ht_lo m))| ≤ e
    rw [Nat.add_sub_cancel' c1] at b
    --> b : |F i - F' i| ≤ e
    rw [← mul_sub, abs_mul]; /-> ⊢ |ht_1 m i| * |F i - F' i| ≤ (|ht_1 m i| - |ht_1 m i|) * B + |ht_1 m i| * e -/ nlinarith [abs_nonneg (ht_1 m i)]
  --> c : i ∉ Ico (ht_lo m) (ht_lo m + ht_n m)
  --> ⊢ |ht_1 m i * F i - 0| ≤ (|ht_1 m i| - 0) * B + |ht_1 m i| * e
  · rw [sub_zero, abs_mul]; /-> ⊢ |ht_1 m i| * |F i| ≤ (|ht_1 m i| - 0) * B + |ht_1 m i| * e -/ nlinarith [abs_nonneg (ht_1 m i), abs_nonneg (F i - F' i)]

theorem out_nonneg {d m : ℕ} (r : ht_lo m + ht_n m ≤ gr_n d + 1) : 0 ≤ ht_out d m ∧ 0 ≤ ht_all d m := by
  obtain ⟨t, ht⟩ := Nat.exists_eq_add_of_le r
  --> t : ℕ;  ht : gr_n d + 1 = ht_lo m + ht_n m + t
  refine ⟨?_, by unfold ht_all; /-> ⊢ 0 ≤ ∑ i ∈ range (gr_n d + 1), |ht_1 m i| -/ positivity⟩
  --> ⊢ 0 ≤ ht_out d m
  rw [ht_out, ht_all, ht, sum_range_add, sum_range_add, add_right_comm, add_sub_cancel_right]; /-> ⊢ 0 ≤ ∑ x ∈ range (ht_lo m), |ht_1 m x| + ∑ x ∈ range t, |ht_1 m (ht_lo m + ht_n m + x)| -/ positivity

variable (H : Base) {k : ℕ} {u : Space → ℝ} {c : ℕ → ℝ}
include H

theorem slow_U0 : Slow U0 := Slow.sum _ fun A _ => (slow_UA H.Z H.X A _).const_mul _

theorem weight_vone (k) : Weight (vone k) := by
  have := slow_U0 H; have := slow_pot H.P (4 + k)
  --> this✝ : Slow U0;  this : Slow (pot (4 + k))
  unfold vone; /-> ⊢ Weight fun y => pot (4 + k) y - U0 y - ∑ A ∈ range 12, nu_Z A * ((1 - z_tau) / 272) * (1 / ‖y - pt (nu_X A)‖ ^ 2) -/ fun_prop

theorem weight_vall (k) : Weight (vall k) := by
  have := tempered_ff H.P; have := this.slow
  --> this✝ : Tempered ff;  this : Slow ff
  exact (weight_vone H k).sub (Slow.weight (by unfold tiltV; /-> ⊢ Slow fun y => tl_e k * ff y - 2 * tl_p k * pd (unit 2) ff y + tl_r k * gradSq ff y -/ fun_prop))

theorem A_err (hk : k < tl_n) {w} (hw : w < 3) {p q} (hp : p < z_M) (hq : q < z_M) :
    |(∫ x, av3 gr_k gr_n x (on_N k w) * (zg p x * zg q x)) - on_A0 k w (max p q) (min p q)| ≤ on_E (max p q) (min p q) := by
  wlog c : q ≤ p generalizing p q
  --> this : ∀ {p q : ℕ}, p < z_M → q < z_M → q ≤ p → |(∫ (x : Space), av3 gr_k gr_n x (on_N k w) * (zg p x * zg q x)) - on_A0 k w (max p q) (min p q)| ≤ on_E (max p q) (min p q)
  --> c : ¬q ≤ p
  · simpa only [max_comm, min_comm, mul_comm (zg q _)] using this hq hp (not_le.1 c).le
  --> c : q ≤ p
  rw [max_eq_left c, min_eq_right c, hat_mat H.Z H.P _ hp hq]
  --> ⊢ |hmat (on_N k w) p q - on_A0 k w p q| ≤ on_E p q
  have b := H.O.2.1 k hk w hw
  --> b : ∀ i < gr_n 0 + 1, ∀ j < gr_n 1 + 1, ∀ l < gr_n 2 + 1, |on_N k w i j l| ≤ on_max
  simp only [on_A0, on_E]; split_ifs with h
  --> h : hy_id p q = 0
  --> ⊢ |hmat (on_N k w) p q - 0| ≤ ht_all 0 (pr_id p q 0) * (ht_all 1 (pr_id p q 1) * (ht_all 2 (pr_id p q 2) * on_max))
  · rw [sub_zero]; /-> ⊢ |hmat (on_N k w) p q| ≤ ht_all 0 (pr_id p q 0) * (ht_all 1 (pr_id p q 1) * (ht_all 2 (pr_id p q 2) * on_max)) -/ exact trunc_all fun i hi => trunc_all fun j hj => trunc_all (b i hi j hj)
  --> h : ¬hy_id p q = 0
  --> ⊢ |hmat (on_N k w) p q - ∑ i ∈ range (ht_n (pr_id p q 0)), ht_1 (pr_id p q 0) (ht_lo (pr_id p q 0) + i) * on_YZ k w (hy_id p q) (ht_lo (pr_id p q 0) + i)| ≤ ht_out 0 (pr_id p q 0) * (ht_all 1 (pr_id p q 1) * (ht_all 2 (pr_id p q 2) * on_max)) + ht_all 0 (pr_id p q 0) * (ht_out 1 (pr_id p q 1) * (ht_all 2 (pr_id p q 2) * on_max) + ht_all 1 (pr_id p q 1) * (ht_out 2 (pr_id p q 2) * on_max + ht_all 2 (pr_id p q 2) * 0))
  obtain ⟨e1, e2, lt, x1, x2, r⟩ := ((H.O.2.2.1 p hp).2 q (by omega)).resolve_left h
  --> e1 : hy_m (hy_id p q) = pr_id p q 1;  e2 : hz_m (hy_z (hy_id p q)) = pr_id p q 2
  --> lt : hy_id p q < hy_n;  x1 : hy_lo (hy_id p q) ≤ ht_lo (pr_id p q 0)
  --> x2 : ht_lo (pr_id p q 0) + ht_n (pr_id p q 0) ≤ hy_lo (hy_id p q) + hy_c (hy_id p q)
  --> r : ∀ d < 3, ht_lo (pr_id p q d) + ht_n (pr_id p q d) ≤ gr_n d + 1
  have r0 := r 0 (by simp); have r1 := r 1 (by simp); have r2 := r 2 (by simp)
  --> r0 : ht_lo (pr_id p q 0) + ht_n (pr_id p q 0) ≤ gr_n 0 + 1
  --> r1 : ht_lo (pr_id p q 1) + ht_n (pr_id p q 1) ≤ gr_n 1 + 1
  --> r2 : ht_lo (pr_id p q 2) + ht_n (pr_id p q 2) ≤ gr_n 2 + 1
  obtain ⟨_, _⟩ := out_nonneg r1
  --> left✝ : 0 ≤ ht_out 1 (pr_id p q 1);  right✝ : 0 ≤ ht_all 1 (pr_id p q 1)
  obtain ⟨_, _⟩ := out_nonneg r2
  --> left✝ : 0 ≤ ht_out 2 (pr_id p q 2);  right✝ : 0 ≤ ht_all 2 (pr_id p q 2)
  have m0 : 0 ≤ on_max := (abs_nonneg _).trans (b 0 (by simp) 0 (by simp) 0 (by simp))
  refine trunc_err r0 (fun i hi => trunc_all fun j hj => trunc_all (b i hi j hj)) (by positivity) fun i hi => ?_
  --> i : ℕ;  hi : i < ht_n (pr_id p q 0)
  --> ⊢ |∑ j ∈ range (gr_n 1 + 1), ht_1 (pr_id p q 1) j * ∑ l ∈ range (gr_n 2 + 1), ht_1 (pr_id p q 2) l * on_N k w (ht_lo (pr_id p q 0) + i) j l - …| ≤ … + …
  simp only [on_YZ, e1]
  --> ⊢ |… - if hy_lo (hy_id p q) ≤ ht_lo (pr_id p q 0) + i ∧ ht_lo (pr_id p q 0) + i < hy_lo (hy_id p q) + hy_c (hy_id p q) then ∑ x ∈ range (ht_n (pr_id p q 1)), ht_1 (pr_id p q 1) (ht_lo (pr_id p q 1) + x) * on_Z k w (hz_t (hy_z (hy_id p q)) (ht_lo (pr_id p q 0) + i) (ht_lo (pr_id p q 1) + x)) else 0| ≤ …
  rw [if_pos (by omega)]
  refine trunc_err (F' := fun j => on_Z k w (hz_t _ _ j)) r1 (fun j hj => trunc_all (b _ (by omega) j hj)) (by positivity) fun j hj => ?_
  --> j : ℕ;  hj : j < ht_n (pr_id p q 1)
  --> ⊢ |∑ l ∈ range (gr_n 2 + 1), ht_1 (pr_id p q 2) l * on_N k w (ht_lo (pr_id p q 0) + i) (ht_lo (pr_id p q 1) + j) l - on_Z k w (hz_t (hy_z (hy_id p q)) (ht_lo (pr_id p q 0) + i) (ht_lo (pr_id p q 1) + j))| ≤ ht_out 2 (pr_id p q 2) * on_max + ht_all 2 (pr_id p q 2) * 0
  have t := H.O.2.2.2.1 _ lt (ht_lo (pr_id p q 0) + i - hy_lo (hy_id p q)) (by omega) j (e1 ▸ hj)
  rw [Nat.add_sub_cancel' (by omega), e1] at t
  --> t : zt_a (hz_t (hy_z (hy_id p q)) (ht_lo (pr_id p q 0) + i) (ht_lo (pr_id p q 1) + j)) = hy_z (hy_id p q) ∧ zt_i (hz_t (hy_z (hy_id p q)) (ht_lo (pr_id p q 0) + i) (ht_lo (pr_id p q 1) + j)) = ht_lo (pr_id p q 0) + i ∧ zt_j (hz_t (hy_z (hy_id p q)) (ht_lo (pr_id p q 0) + i) (ht_lo (pr_id p q 1) + j)) = ht_lo (pr_id p q 1) + j
  simp only [on_Z, t, e2]
  --> ⊢ |… - ∑ x ∈ range (ht_n (pr_id p q 2)), ht_1 (pr_id p q 2) (ht_lo (pr_id p q 2) + x) * on_N k w (ht_lo (pr_id p q 0) + i) (ht_lo (pr_id p q 1) + j) (ht_lo (pr_id p q 2) + x)| ≤ …
  exact trunc_err r2 (b _ (by omega) _ (by omega)) le_rfl (by simp)

theorem A_le (hk : k < tl_n) (c d : ℕ → ℝ) : (∫ x, av3 gr_k gr_n x (on_N k 2) * (comb c x * comb c x)) -
    2 * (∫ x, av3 gr_k gr_n x (on_N k 1) * (comb d x * comb c x)) + (∫ x, av3 gr_k gr_n x (on_N k 0) * (comb d x * comb d x)) -
    2 * ∑ p ∈ range z_M, d p * ∑ q ∈ range z_M, z_D p q * c q ≤ ∑ p ∈ range z_M, ∑ q ∈ range z_M, c p * on_A k 2 q p * c q -
    2 * ∑ p ∈ range z_M, ∑ q ∈ range z_M, d p * on_A k 1 q p * c q + ∑ p ∈ range z_M, ∑ q ∈ range z_M, d p * on_A k 0 q p * d q := by
  have m (w) := comb_comb H.Z (slow_av3 (k := gr_k) (n := gr_n) (F := on_N k w)).weight fun _ _ _ _ => rfl
  --> m : ∀ (w : ℕ) (c d : ℕ → ℝ), ∫ (x : Space), av3 gr_k gr_n x (on_N k w) * (comb c x * comb d x) = ∑ p ∈ range z_M, ∑ q ∈ range z_M, (c p * ∫ (x : Space), av3 gr_k gr_n x (on_N k w) * (zg p x * zg q x)) * d q
  let X (p q) := on_E (max p q) (min p q) * (on_sc q / on_sc p) * (c p ^ 2 + 3 * d p ^ 2) / 2
  let Y (p q) := on_E (max p q) (min p q) * (on_sc q / on_sc p) * (3 * c p ^ 2 + d p ^ 2) / 2
  have sw : ∑ p ∈ range z_M, ∑ q ∈ range z_M, (X p q + Y q p - if p = q then on_R p * (c p ^ 2 + d p ^ 2) else 0) = 0 := by
    simp only [sum_sub_distrib, sum_add_distrib]
    --> ⊢ (∑ x ∈ range z_M, ∑ x_1 ∈ range z_M, X x x_1 + ∑ x ∈ range z_M, ∑ x_1 ∈ range z_M, Y x_1 x - ∑ x ∈ range z_M, ∑ x_1 ∈ range z_M, if x = x_1 then on_R x * (c x ^ 2 + d x ^ 2) else 0) = 0
    rw [sum_comm (f := fun p q => Y q p), ← sum_add_distrib, ← sum_sub_distrib]
    --> ⊢ ∑ x ∈ range z_M, (∑ x_1 ∈ range z_M, X x x_1 + ∑ x_1 ∈ range z_M, Y x x_1 - …) = 0
    refine sum_eq_zero fun p hp => ?_
    --> p : ℕ;  hp : p ∈ range z_M
    --> ⊢ (∑ x ∈ range z_M, X p x + ∑ x ∈ range z_M, Y p x - ∑ x ∈ range z_M, if p = x then on_R p * (c p ^ 2 + d p ^ 2) else 0) = 0
    rw [sum_ite_eq, if_pos hp, on_R, sum_mul, ← sum_add_distrib, ← sum_sub_distrib]
    --> ⊢ ∑ x ∈ range z_M, (X p x + Y p x - 2 * on_E (max p x) (min p x) * (on_sc x / on_sc p) * (c p ^ 2 + d p ^ 2)) = 0
    exact sum_eq_zero fun q _ => by simp only [X, Y]; /-> q : ℕ;  x✝ : q ∈ range z_M  ⊢ on_E (max p q) (min p q) * (on_sc q / on_sc p) * (c p ^ 2 + 3 * d p ^ 2) / 2 + on_E (max p q) (min p q) * (on_sc q / on_sc p) * (3 * c p ^ 2 + d p ^ 2) / 2 - 2 * on_E (max p q) (min p q) * (on_sc q / on_sc p) * (c p ^ 2 + d p ^ 2) = 0 -/ ring
  rw [m, m, m, ← sub_nonpos]
  --> ⊢ ∑ p ∈ range z_M, ∑ q ∈ range z_M, (c p * ∫ (x : Space), av3 gr_k gr_n x (on_N k 2) * (zg p x * zg q x)) * c q - 2 * ∑ p ∈ range z_M, ∑ q ∈ range z_M, (d p * ∫ (x : Space), av3 gr_k gr_n x (on_N k 1) * (zg p x * zg q x)) * c q + ∑ p ∈ range z_M, ∑ q ∈ range z_M, (d p * ∫ (x : Space), av3 gr_k gr_n x (on_N k 0) * (zg p x * zg q x)) * d q - … - (… + …) ≤ 0
  refine le_of_le_of_eq ?_ sw
  --> ⊢ … ≤ ∑ p ∈ range z_M, ∑ q ∈ range z_M, (X p q + Y q p - if p = q then on_R p * (c p ^ 2 + d p ^ 2) else 0)
  simp only [mul_sum, ← sum_add_distrib, ← sum_sub_distrib]
  refine sum_le_sum fun p hp => sum_le_sum fun q hq => ?_
  --> p : ℕ;  hp : p ∈ range z_M;  q : ℕ;  hq : q ∈ range z_M
  --> ⊢ … - 2 * (… * c q) + … - 2 * (d p * (z_D p q * c q)) - (c p * on_A k 2 q p * c q - 2 * (d p * on_A k 1 q p * c q) + d p * on_A k 0 q p * d q) ≤ X p q + Y q p - …
  have sp := (H.O.2.2.1 p (mem_range.1 hp)).1
  --> sp : 0 < on_sc p
  have sq := (H.O.2.2.1 q (mem_range.1 hq)).1
  --> sq : 0 < on_sc q
  have E (w) (hw : w < 3) (a b : ℝ) : 2 * a * b * ((∫ x, av3 gr_k gr_n x (on_N k w) * (zg p x * zg q x)) - on_A0 k w (max p q) (min p q)) ≤
      on_E (max p q) (min p q) * (on_sc q / on_sc p * a ^ 2 + on_sc p / on_sc q * b ^ 2) := by
    obtain ⟨h1, h2⟩ := abs_le.1 (A_err H hk hw (mem_range.1 hp) (mem_range.1 hq))
    --> h1 : -on_E (max p q) (min p q) ≤ (∫ (x : Space), av3 gr_k gr_n x (on_N k w) * (zg p x * zg q x)) - on_A0 k w (max p q) (min p q)
    --> h2 : (∫ (x : Space), av3 gr_k gr_n x (on_N k w) * (zg p x * zg q x)) - on_A0 k w (max p q) (min p q) ≤ on_E (max p q) (min p q)
    have am (a : ℝ) : 0 ≤ on_sc q / on_sc p * a ^ 2 + on_sc p / on_sc q * b ^ 2 - 2 * a * b :=
      le_of_le_of_eq (b := (on_sc q * a - on_sc p * b) ^ 2 / (on_sc p * on_sc q)) (by positivity) (by field_simp; /-> ⊢ (on_sc q * a - on_sc p * b) ^ 2 = on_sc q ^ 2 * a ^ 2 + on_sc p ^ 2 * b ^ 2 - on_sc q * a * on_sc p * b * 2 -/ ring)
    linarith [mul_nonneg (sub_nonneg.2 h1) (am a), mul_nonneg (sub_nonneg.2 h2) (am (-a))]
  have e2 := E 2 (by simp) (c p) (c q); have e1 := E 1 (by simp) (d p) (-c q); have e0 := E 0 (by simp) (d p) (d q)
  --> e2 : 2 * c p * c q * ((∫ (x : Space), av3 gr_k gr_n x (on_N k 2) * (zg p x * zg q x)) - on_A0 k 2 (max p q) (min p q)) ≤ on_E (max p q) (min p q) * (on_sc q / on_sc p * c p ^ 2 + on_sc p / on_sc q * c q ^ 2)
  --> e1 : 2 * d p * -c q * ((∫ (x : Space), av3 gr_k gr_n x (on_N k 1) * (zg p x * zg q x)) - on_A0 k 1 (max p q) (min p q)) ≤ on_E (max p q) (min p q) * (on_sc q / on_sc p * d p ^ 2 + on_sc p / on_sc q * (-c q) ^ 2)
  --> e0 : 2 * d p * d q * ((∫ (x : Space), av3 gr_k gr_n x (on_N k 0) * (zg p x * zg q x)) - on_A0 k 0 (max p q) (min p q)) ≤ on_E (max p q) (min p q) * (on_sc q / on_sc p * d p ^ 2 + on_sc p / on_sc q * d q ^ 2)
  simp only [X, Y, on_A, max_comm q p, min_comm q p, if_true, zero_ne_one, OfNat.ofNat_ne_one, if_false]
  --> ⊢ … - (c p * (on_A0 k 2 (max p q) (min p q) + if p = q then on_R p else 0) * c q - 2 * (d p * (on_A0 k 1 (max p q) (min p q) + z_D p q) * c q) + d p * (on_A0 k 0 (max p q) (min p q) + if p = q then on_R p else 0) * d q) ≤ on_E (max p q) (min p q) * (on_sc q / on_sc p) * (c p ^ 2 + 3 * d p ^ 2) / 2 + on_E (max p q) (min p q) * (on_sc p / on_sc q) * (3 * c q ^ 2 + d q ^ 2) / 2 - …
  split_ifs with h
  --> h : p = q
  --> ⊢ … - (c p * (on_A0 k 2 (max p q) (min p q) + on_R p) * c q - … + d p * (on_A0 k 0 (max p q) (min p q) + on_R p) * d q) ≤ … - on_R p * (c p ^ 2 + d p ^ 2)
  · subst h; linarith only [e0, e1, e2]
  --> h : ¬p = q
  --> ⊢ … - (c p * (on_A0 k 2 (max p q) (min p q) + 0) * c q - … + d p * (on_A0 k 0 (max p q) (min p q) + 0) * d q) ≤ … - 0
  · linarith only [e0, e1, e2]

theorem node_ineq (hk : k < tl_n) (x : Space) (f u y : ℝ) :
    on_th * av3 gr_k gr_n x (on_w k) * u ^ 2 + 2 * y * u ≤ vsm k x * (2 * f * u + u ^ 2) + (pot 3 x - z_kap) * u ^ 2 +
      (f ^ 2 * av3 gr_k gr_n x (on_N k 2) - 2 * y * f * av3 gr_k gr_n x (on_N k 1) + y ^ 2 * av3 gr_k gr_n x (on_N k 0)) := by
  have K := knots H.P
  --> K : ∀ d < 3, Knots (gr_k d) (gr_n d)
  obtain ⟨⟨t0, e0, w0⟩, -⟩ := H.O
  --> t0 : 0 < on_th;  e0 : 0 < on_e0
  --> w0 : ∀ k < tl_n, ∀ i < gr_n 0 + 1, ∀ j < gr_n 1 + 1, ∀ l < gr_n 2 + 1, 0 < on_w k i j l
  have E (c : ℝ) (v) (hv : v < 4 + tl_n) : |c * (pot v x - av3 gr_k gr_n x (en_N v 0))| ≤ |c| * av3 gr_k gr_n x (on_d v) := by
    rw [abs_mul]; /-> ⊢ |c| * |pot v x - av3 gr_k gr_n x (en_N v 0)| ≤ |c| * av3 gr_k gr_n x (on_d v) -/ exact mul_le_mul_of_nonneg_left (pot_encl H.P v hv x) (abs_nonneg c)
  have V : |vsm k x - av3 gr_k gr_n x (on_v k)| ≤ av3 gr_k gr_n x fun i j l => |on_e k i j l| := by
    refine le_trans ?_ (av3_le K fun i _ j _ l _ => le_abs_self (on_e k i j l))
    --> ⊢ |vsm k x - av3 gr_k gr_n x (on_v k)| ≤ av3 gr_k gr_n x (on_e k)
    unfold on_v on_e vsm
    --> ⊢ |pot (4 + k) x - tl_e k * pot 0 x + 2 * tl_p k * pot 1 x - tl_r k * pot 2 x - on_mu k - av3 gr_k gr_n x fun i j l => en_N (4 + k) 0 i j l - tl_e k * en_N 0 0 i j l + 2 * tl_p k * en_N 1 0 i j l - tl_r k * en_N 2 0 i j l - on_mu k| ≤ av3 gr_k gr_n x fun i j l => on_d (4 + k) i j l + |tl_e k| * on_d 0 i j l + |2 * tl_p k| * on_d 1 i j l + |tl_r k| * on_d 2 i j l
    simp only [av3_add, av3_sub, av3_mul, av3_const K]
    --> ⊢ |… - (av3 gr_k gr_n x (en_N (4 + k) 0) - tl_e k * av3 gr_k gr_n x (en_N 0 0) + 2 * tl_p k * av3 gr_k gr_n x (en_N 1 0) - tl_r k * av3 gr_k gr_n x (en_N 2 0) - on_mu k)| ≤ av3 gr_k gr_n x (on_d (4 + k)) + |tl_e k| * av3 gr_k gr_n x (on_d 0) + |2 * tl_p k| * av3 gr_k gr_n x (on_d 1) + |tl_r k| * av3 gr_k gr_n x (on_d 2)
    have h1 := abs_le.1 (E 1 (4 + k) (by omega)); have h2 := abs_le.1 (E (tl_e k) 0 (by omega))
    --> h1 : -(|1| * av3 gr_k gr_n x (on_d (4 + k))) ≤ 1 * (pot (4 + k) x - av3 gr_k gr_n x (en_N (4 + k) 0)) ∧ 1 * (pot (4 + k) x - av3 gr_k gr_n x (en_N (4 + k) 0)) ≤ |1| * av3 gr_k gr_n x (on_d (4 + k))
    --> h2 : -(|tl_e k| * av3 gr_k gr_n x (on_d 0)) ≤ tl_e k * (pot 0 x - av3 gr_k gr_n x (en_N 0 0)) ∧ tl_e k * (pot 0 x - av3 gr_k gr_n x (en_N 0 0)) ≤ |tl_e k| * av3 gr_k gr_n x (on_d 0)
    have h3 := abs_le.1 (E (2 * tl_p k) 1 (by omega)); have h4 := abs_le.1 (E (tl_r k) 2 (by omega))
    --> h3 : -(|2 * tl_p k| * av3 gr_k gr_n x (on_d 1)) ≤ 2 * tl_p k * (pot 1 x - av3 gr_k gr_n x (en_N 1 0)) ∧ 2 * tl_p k * (pot 1 x - av3 gr_k gr_n x (en_N 1 0)) ≤ |2 * tl_p k| * av3 gr_k gr_n x (on_d 1)
    --> h4 : -(|tl_r k| * av3 gr_k gr_n x (on_d 2)) ≤ tl_r k * (pot 2 x - av3 gr_k gr_n x (en_N 2 0)) ∧ tl_r k * (pot 2 x - av3 gr_k gr_n x (en_N 2 0)) ≤ |tl_r k| * av3 gr_k gr_n x (on_d 2)
    rw [abs_one] at h1
    --> h1 : -(1 * av3 gr_k gr_n x (on_d (4 + k))) ≤ … ∧ … ≤ 1 * av3 gr_k gr_n x (on_d (4 + k))
    exact abs_le.2 ⟨by linarith, by linarith⟩
  have V2 := (abs_le.1 ((abs_mul _ _).trans_le (mul_le_mul V
    (show |2 * f * u + u ^ 2| ≤ 2 * |f| * |u| + u ^ 2 from (abs_add_le _ _).trans (by simp)) (abs_nonneg _) ((abs_nonneg _).trans V)))).1
  --> V2 : -((av3 gr_k gr_n x fun i j l => |on_e k i j l|) * (2 * |f| * |u| + u ^ 2)) ≤ (vsm k x - av3 gr_k gr_n x (on_v k)) * (2 * f * u + u ^ 2)
  have W := (abs_le.1 (E (u ^ 2) 3 (by omega))).1
  --> W : -(|u ^ 2| * av3 gr_k gr_n x (on_d 3)) ≤ u ^ 2 * (pot 3 x - av3 gr_k gr_n x (en_N 3 0))
  rw [abs_sq] at W
  --> W : -(u ^ 2 * av3 gr_k gr_n x (on_d 3)) ≤ u ^ 2 * (pot 3 x - av3 gr_k gr_n x (en_N 3 0))
  have N := av3_le (x := x) K (F := fun i j l => (on_th * u ^ 2) * on_w k i j l + (2 * y * u + z_kap * u ^ 2) +
      (2 * |f| * |u| + u ^ 2) * |on_e k i j l| + u ^ 2 * on_d 3 i j l)
    (H := fun i j l => (2 * f * u + u ^ 2) * on_v k i j l + u ^ 2 * en_N 3 0 i j l +
      f ^ 2 * on_N k 2 i j l - (2 * y * f) * on_N k 1 i j l + y ^ 2 * on_N k 0 i j l) fun i hi j hj l hl => by
    --> i : ℕ;  hi : i < gr_n 0 + 1;  j : ℕ;  hj : j < gr_n 1 + 1;  l : ℕ;  hl : l < gr_n 2 + 1
    --> ⊢ on_th * u ^ 2 * on_w k i j l + (2 * y * u + z_kap * u ^ 2) + (2 * |f| * |u| + u ^ 2) * |on_e k i j l| + u ^ 2 * on_d 3 i j l ≤ (2 * f * u + u ^ 2) * on_v k i j l + u ^ 2 * en_N 3 0 i j l + f ^ 2 * on_N k 2 i j l - 2 * y * f * on_N k 1 i j l + y ^ 2 * on_N k 0 i j l
    have p := w0 k hk i hi j hj l hl
    --> p : 0 < on_w k i j l
    have d : on_w k i j l * (1 + on_th + |on_e k i j l| / on_e0) = _ := div_mul_cancel₀ _ (by positivity)
    --> d : on_w k i j l * (1 + on_th + |on_e k i j l| / on_e0) = en_N 3 0 i j l - on_d 3 i j l - z_kap + on_v k i j l - |on_e k i j l|
    norm_num [on_N]
    --> ⊢ … ≤ … + f ^ 2 * ((on_v k i j l ^ 2 + |on_e k i j l| * on_e0) / on_w k i j l) - 2 * y * f * (on_v k i j l / on_w k i j l) + y ^ 2 * (on_w k i j l)⁻¹
    have e := abs_nonneg (on_e k i j l)
    --> e : 0 ≤ |on_e k i j l|
    generalize on_w k i j l = w, |on_e k i j l| = e', on_v k i j l = v at p d e ⊢
    --> w e' v : ℝ;  p : 0 < w
    --> d : w * (1 + on_th + e' / on_e0) = en_N 3 0 i j l - on_d 3 i j l - z_kap + v - e';  e : 0 ≤ e'
    --> ⊢ on_th * u ^ 2 * w + (2 * y * u + z_kap * u ^ 2) + (2 * |f| * |u| + u ^ 2) * e' + u ^ 2 * on_d 3 i j l ≤ (2 * f * u + u ^ 2) * v + u ^ 2 * en_N 3 0 i j l + f ^ 2 * ((v ^ 2 + e' * on_e0) / w) - 2 * y * f * (v / w) + y ^ 2 * w⁻¹
    have s : 0 ≤ (v * f - y + w * u) ^ 2 / w + e' / (on_e0 * w) * (on_e0 * |f| - w * |u|) ^ 2 := by positivity
    rw [sub_sq (_ * |f|), mul_pow, mul_pow, sq_abs, sq_abs] at s
    --> s : 0 ≤ (v * f - y + w * u) ^ 2 / w + e' / (on_e0 * w) * (on_e0 ^ 2 * f ^ 2 - 2 * (on_e0 * |f|) * (w * |u|) + w ^ 2 * u ^ 2)
    linear_combination (norm := skip) s + u ^ 2 * d
    --> ⊢ … + ((v * f - y + w * u) ^ 2 / w + e' / (on_e0 * w) * (on_e0 ^ 2 * f ^ 2 - 2 * (on_e0 * |f|) * (w * |u|) + w ^ 2 * u ^ 2) + u ^ 2 * (en_N 3 0 i j l - on_d 3 i j l - z_kap + v - e')) - (… + (0 + u ^ 2 * (w * (1 + on_th + e' / on_e0)))) ≤ 0
    apply le_of_eq; field_simp; ring
  --> N : (av3 gr_k gr_n x fun i j l => on_th * u ^ 2 * on_w k i j l + (2 * y * u + z_kap * u ^ 2) + (2 * |f| * |u| + u ^ 2) * |on_e k i j l| + u ^ 2 * on_d 3 i j l) ≤ av3 gr_k gr_n x fun i j l => (2 * f * u + u ^ 2) * on_v k i j l + u ^ 2 * en_N 3 0 i j l + f ^ 2 * on_N k 2 i j l - 2 * y * f * on_N k 1 i j l + y ^ 2 * on_N k 0 i j l
  simp only [av3_add, av3_sub, av3_mul, av3_const K] at N
  --> N : (on_th * u ^ 2 * av3 gr_k gr_n x (on_w k) + (2 * y * u + z_kap * u ^ 2) + (2 * |f| * |u| + u ^ 2) * av3 gr_k gr_n x fun i j l => |on_e k i j l|) + u ^ 2 * av3 gr_k gr_n x (on_d 3) ≤ (2 * f * u + u ^ 2) * av3 gr_k gr_n x (on_v k) + u ^ 2 * av3 gr_k gr_n x (en_N 3 0) + f ^ 2 * av3 gr_k gr_n x (on_N k 2) - 2 * y * f * av3 gr_k gr_n x (on_N k 1) + y ^ 2 * av3 gr_k gr_n x (on_N k 0)
  linarith

theorem U0_le (hu : Perp c u) : ∫ x, U0 x * (comb c x + u x) ^ 2 ≤
    quad z_M (fun p q => fx_U0 (max p q) (min p q)) c + z_tau * (∫ x, cover x * u x ^ 2) - ∫ x, (pot 3 x - z_kap) * u x ^ 2 := by
  have tu := hu.1
  --> tu : Trial u
  have tc := trial_comb H.Z c
  --> tc : Trial (comb c)
  have id {A k} (hA : A ∈ range 12) (hk : k ∈ range u_n) := H.X.2.2.1 A (mem_range.1 hA) k (mem_range.1 hk)
  --> id : ∀ {A k : ℕ}, A ∈ range 12 → k ∈ range u_n → 0 ≤ u_c k ∧ 0 < u_s A k ∧ u_id A k < z_n ∧ z_a (u_id A k) < u_a k ∧ (u_j ≤ k ∨ u_s A k = u_s A 0)
  have sl {A k} (hA : A ∈ range 12) (hk : k ∈ range u_n) : Slow (zg (u_id A k)) := (trial_G (zpos H.Z (id hA hk).2.2.1)).slow
  have s1 : Slow fun x => ∑ A ∈ range 12, nu_Z A * UA A (fun k => 1 + u_s A k) x := Slow.sum _ fun A _ => (slow_UA H.Z H.X A _).const_mul _
  have s2 : Slow cover := Slow.sum _ fun i hi => (trial_G (zpos H.Z (mem_range.1 hi))).slow.const_mul _
  have s3 := slow_pot H.P 3
  --> s3 : Slow (pot 3)
  have r2 : Rapid fun x => u x ^ 2 := by fun_prop
  have C : ∫ x, (∑ A ∈ range 12, nu_Z A * UA A (fun k => 1 + u_s A k) x) * u x ^ 2 ≤
      z_tau * (∫ x, cover x * u x ^ 2) - ∫ x, (pot 3 x - z_kap) * u x ^ 2 := by
    rw [← integral_const_mul, ← integral_sub (by fun_prop) (by fun_prop)]
    --> ⊢ … ≤ ∫ (a : Space), z_tau * (cover a * u a ^ 2) - (pot 3 a - z_kap) * u a ^ 2
    refine integral_mono (r2.slow_mul s1).integrable (by fun_prop) fun x => ?_
    --> x : Space  ⊢ … ≤ z_tau * (cover x * u x ^ 2) - (pot 3 x - z_kap) * u x ^ 2
    simp only [← mul_assoc, ← sub_mul]
    --> ⊢ … ≤ (z_tau * cover x - (pot 3 x - z_kap)) * u x ^ 2
    refine mul_le_mul_of_nonneg_right ?_ (sq_nonneg _)
    --> ⊢ ∑ A ∈ range 12, nu_Z A * UA A (fun k => 1 + u_s A k) x ≤ z_tau * cover x - (pot 3 x - z_kap)
    have h := ck_le H.Z H.B one_lt_two x
    --> h : ∑ i ∈ range z_n, ck_c 1 i * zg i x ≤ ck_b 1
    have e1 : pot 3 x = ∑ i ∈ range z_n, (if z_J ≤ i then z_v (i - z_J) else 0) * zg i x := by
      rw [pot3 H.P, ← sum_range_add_sum_Ico _ H.Z.1.2.2.1, sum_Ico_eq_sum_range,
        sum_eq_zero (s := range z_J) fun i hi => by simp [(mem_range.1 hi).not_ge]]
      --> ⊢ ∑ j ∈ range (z_n - z_J), z_v j * zg (z_J + j) x = 0 + ∑ k ∈ range (z_n - z_J), (if z_J ≤ z_J + k then z_v (z_J + k - z_J) else 0) * zg (z_J + k) x
      simp
    have e2 : ∑ A ∈ range 12, ∑ k ∈ range u_n, (1 + u_s A k) * u_w A k * zg (u_id A k) x = ∑ i ∈ range z_n,
        (∑ A ∈ range 12, ∑ k ∈ range u_n, if u_id A k = i then (1 + u_s A k) * u_w A k else 0) * zg i x := by
      simp only [sum_mul]; rw [sum_comm (s := range z_n)]
      --> ⊢ … = ∑ y ∈ range 12, ∑ x_1 ∈ range z_n, ∑ i ∈ range u_n, (if u_id y i = x_1 then (1 + u_s y i) * u_w y i else 0) * zg x_1 x
      refine sum_congr rfl fun A hA => ?_
      --> A : ℕ;  hA : A ∈ range 12
      --> ⊢ … = ∑ x_1 ∈ range z_n, ∑ i ∈ range u_n, (if u_id A i = x_1 then (1 + u_s A i) * u_w A i else 0) * zg x_1 x
      rw [sum_comm]
      --> ⊢ … = ∑ y ∈ range u_n, ∑ x_1 ∈ range z_n, (if u_id A y = x_1 then (1 + u_s A y) * u_w A y else 0) * zg x_1 x
      exact sum_congr rfl fun k hk => by simp [(id hA hk).2.2.1]
    have e3 (i) : ck_c 1 i = (if z_J ≤ i then z_v (i - z_J) else 0) + (∑ A ∈ range 12, ∑ k ∈ range u_n,
        if u_id A k = i then (1 + u_s A k) * u_w A k else 0) - z_tau * (z_a i * ck_c 0 i) := rfl
    simp only [e3, sub_mul, add_mul (ite _ _ _), sum_sub_distrib, sum_add_distrib, ← e1, ← e2, mul_assoc z_tau, ← mul_sum] at h
    --> h : pot 3 x + ∑ A ∈ range 12, ∑ k ∈ range u_n, (1 + u_s A k) * u_w A k * zg (u_id A k) x - z_tau * ∑ i ∈ range z_n, z_a i * ck_c 0 i * zg i x ≤ ck_b 1
    change _ - _ * cover x ≤ z_kap at h
    --> h : pot 3 x + ∑ A ∈ range 12, ∑ k ∈ range u_n, (1 + u_s A k) * u_w A k * zg (u_id A k) x - z_tau * cover x ≤ z_kap
    linarith [sum_le_sum (s := range 12) fun A hA => UA_le H.Z H.X H.P H.K (mem_range.1 hA) x]
  rw [add_sub_assoc]
  --> ⊢ … ≤ … + ((z_tau * ∫ (x : Space), cover x * u x ^ 2) - …)
  grw [← C]
  --> ⊢ … ≤ … + ∫ (x : Space), (∑ A ∈ range 12, nu_Z A * UA A (fun k => 1 + u_s A k) x) * u x ^ 2
  simp only [U0]
  --> ⊢ ∫ (x : Space), (∑ A ∈ range 12, nu_Z A * UA A (fun x => 1) x) * (comb c x + u x) ^ 2 ≤ …
  rw [int_sum _ _ (fun A _ => (slow_UA H.Z H.X A _).weight) r2, int_sum _ _ (fun A _ => (slow_UA H.Z H.X A _).weight) (by fun_prop),
    ← quad_congr (sym_table (f := fun p q => ∑ A ∈ range 12, nu_Z A * u_M A p q) (T := fx_U0) ?_ fun p _ q hq => (if_neg hq.not_gt).symm)]
  --> ⊢ ∑ i ∈ range 12, nu_Z i * ∫ (x : Space), UA i (fun x => 1) x * (comb c x + u x) ^ 2 ≤ quad z_M (fun i j => ∑ A ∈ range 12, nu_Z A * u_M A i j) c + ∑ i ∈ range 12, nu_Z i * ∫ (x : Space), UA i (fun k => 1 + u_s i k) x * u x ^ 2
  · simp only [quad_sum, quad_mul, ← sum_add_distrib, ← mul_add]
    --> ⊢ … ≤ ∑ x ∈ range 12, nu_Z x * (quad z_M (u_M x) c + ∫ (x_1 : Space), UA x (fun k => 1 + u_s x k) x_1 * u x_1 ^ 2)
    exact sum_le_sum fun A hA => mul_le_mul_of_nonneg_left (nuc_term H.Z H.X (mem_range.1 hA) hu) (Z_nonneg A)
  --> ⊢ ∀ (p q : ℕ), ∑ A ∈ range 12, nu_Z A * u_M A p q = ∑ A ∈ range 12, nu_Z A * u_M A q p
  · intro p q
    --> p q : ℕ
    have g (a b c d e f) : g3 a b c d e f = g3 b a c d f e := by unfold g3; /-> ⊢ Real.exp (-(a * b * d + a * c * e + b * c * f) / (a + b + c)) * √(Real.pi / (a + b + c)) ^ 3 = Real.exp (-(b * a * d + b * c * f + a * c * e) / (b + a + c)) * √(Real.pi / (b + a + c)) ^ 3 -/ ring_nf
    simp only [u_M, u_g, g (z_a p), mul_comm (u_CS p _ _), show z_d p q = z_d q p by simp only [← z_d_eq, norm_sub_rev]]

theorem one_body (hk : k < tl_n) (hu : Perp c u) (ht : Test fun x => comb c x + u x) :
    quad z_M (on_H k) c + on_th * (∫ x, av3 gr_k gr_n x (on_w k) * u x ^ 2) + on_mu k * ∫ x, (comb c x + u x) ^ 2 ≤
      form₁ (vall k) (fun x => comb c x + u x) fun x => comb c x + u x := by
  have tu := hu.1
  --> tu : Trial u
  have tc := trial_comb H.Z c
  --> tc : Trial (comb c)
  have sp := slow_pot H.P
  --> sp : ∀ (v : ℕ), Slow (pot v)
  have s0 := slow_U0 H
  --> s0 : Slow U0
  have sv : Slow (vsm k) := by unfold vsm; /-> ⊢ Slow fun x => pot (4 + k) x - tl_e k * pot 0 x + 2 * tl_p k * pot 1 x - tl_r k * pot 2 x - on_mu k -/ fun_prop
  set d := fun p => ∑ q ∈ range z_M, on_X k q p * c q with hd
  have td := trial_comb H.Z d
  --> td : Trial (comb d)
  have h1 := mul_le_mul_of_nonneg_left (kin_lower H.Z H.X H.B hu) H.K.1.1.le
  --> h1 : z_tau * (quad z_M fx_T c + ∫ (x : Space), cover x * u x ^ 2) ≤ z_tau * Kin fun x => comb c x + u x
  have h2 := U0_le H hu
  --> h2 : ∫ (x : Space), U0 x * (comb c x + u x) ^ 2 ≤ (quad z_M (fun p q => fx_U0 (max p q) (min p q)) c + z_tau * ∫ (x : Space), cover x * u x ^ 2) - ∫ (x : Space), (pot 3 x - z_kap) * u x ^ 2
  have wh : Weight fun x : Space => ∑ A ∈ range 12, nu_Z A * ((1 - z_tau) / 272) * (1 / ‖x - pt (nu_X A)‖ ^ 2) := by fun_prop
  have h3 : ∫ x, (∑ A ∈ range 12, nu_Z A * ((1 - z_tau) / 272) * (1 / ‖x - pt (nu_X A)‖ ^ 2)) * (comb c x + u x) ^ 2 ≤
      (1 - z_tau) * Kin fun x => comb c x + u x := by
    rw [int_sum _ _ (fun _ _ => by fun_prop) (by fun_prop)]
    --> ⊢ ∑ i ∈ range 12, nu_Z i * ((1 - z_tau) / 272) * ∫ (x : Space), 1 / ‖x - pt (nu_X i)‖ ^ 2 * (comb c x + u x) ^ 2 ≤ …
    refine (sum_le_sum fun A _ => mul_le_mul_of_nonneg_left (hardy ht _) (mul_nonneg (Z_nonneg A) (by linarith [H.K.1.2.1]))).trans ?_
    --> ⊢ ∑ i ∈ range 12, nu_Z i * ((1 - z_tau) / 272) * (4 * ∫ (x : Space), gradSq (fun x => comb c x + u x) x) ≤ …
    simp only [← sum_mul, Z_sum, Kin]; /-> ⊢ 34 * ((1 - z_tau) / 272) * … ≤ (1 - z_tau) * ((∫ (x : Space), gradSq (fun x => comb c x + u x) x) / 2) -/ linarith
  have h4 : on_th * (∫ x, av3 gr_k gr_n x (on_w k) * u x ^ 2) + 2 * (∫ x, comb d x * u x) + ∫ x, vsm k x * (comb c x * comb c x) ≤
      (∫ x, vsm k x * (comb c x + u x) ^ 2) + (∫ x, (pot 3 x - z_kap) * u x ^ 2) + (∫ x, av3 gr_k gr_n x (on_N k 2) * (comb c x * comb c x)) -
      2 * (∫ x, av3 gr_k gr_n x (on_N k 1) * (comb d x * comb c x)) + ∫ x, av3 gr_k gr_n x (on_N k 0) * (comb d x * comb d x) := by
    simp (disch := fun_prop) only [← integral_const_mul, ← integral_add, ← integral_sub]
    --> ⊢ ∫ (a : Space), on_th * (av3 gr_k gr_n a (on_w k) * u a ^ 2) + 2 * (comb d a * u a) + vsm k a * (comb c a * comb c a) ≤ ∫ (a : Space), vsm k a * (comb c a + u a) ^ 2 + (pot 3 a - z_kap) * u a ^ 2 + av3 gr_k gr_n a (on_N k 2) * (comb c a * comb c a) - 2 * (av3 gr_k gr_n a (on_N k 1) * (comb d a * comb c a)) + av3 gr_k gr_n a (on_N k 0) * (comb d a * comb d a)
    exact integral_mono (by fun_prop) (by fun_prop) fun x => by linarith [node_ineq H hk x (comb c x) (u x) (comb d x)]
  have h7 := A_le H hk c d
  rw [hu.comb H.Z, comb_comb H.Z sv.weight (A := fun p q =>
      pt_M (4 + k) p q - tl_e k * pt_M 0 p q + 2 * tl_p k * pt_M 1 p q - tl_r k * pt_M 2 p q - on_mu k * z_S p q) fun p hp q hq => by
        --> h4 : … + 2 * ∑ p ∈ range z_M, d p * ∑ q ∈ range z_M, z_D p q * c q + … ≤ …;  p : ℕ;  hp : p < z_M
        --> q : ℕ;  hq : q < z_M
        --> ⊢ ∫ (x : Space), vsm k x * (zg p x * zg q x) = pt_M (4 + k) p q - tl_e k * pt_M 0 p q + 2 * tl_p k * pt_M 1 p q - tl_r k * pt_M 2 p q - on_mu k * z_S p q
        have t1 := btrial H.Z hp; have t2 := btrial H.Z hq
        --> t1 : Trial (zg p);  t2 : Trial (zg q)
        simp (disch := fun_prop) only [← pot_mat H.Z H.P (4 + k) (by omega) p hp q hq, ← pot_mat H.Z H.P 0 (by omega) p hp q hq,
          ← pot_mat H.Z H.P 1 (by omega) p hp q hq, ← pot_mat H.Z H.P 2 (by omega) p hp q hq, ← zS_eq H.Z (hp.trans_le H.Z.1.2.1) hq,
          ← integral_const_mul, ← integral_add, ← integral_sub]
        --> ⊢ … = ∫ (a : Space), pot (4 + k) a * (zg p a * zg q a) - tl_e k * (pot 0 a * (zg p a * zg q a)) + 2 * tl_p k * (pot 1 a * (zg p a * zg q a)) - tl_r k * (pot 2 a * (zg p a * zg q a)) - on_mu k * (zg p a * zg q a)
        congr 1; ext x; simp only [vsm]; ring] at h4
  --> h4 : … + 2 * ∑ p ∈ range z_M, d p * ∑ q ∈ range z_M, z_D p q * c q + ∑ p ∈ range z_M, ∑ q ∈ range z_M, c p * (pt_M (4 + k) p q - tl_e k * pt_M 0 p q + 2 * tl_p k * pt_M 1 p q - tl_r k * pt_M 2 p q - on_mu k * z_S p q) * c q ≤ …
  have h5 : quad z_M (fun p q => ∑ r ∈ range z_M, on_X k p r * on_L k q r) c =
      2 * ∑ p ∈ range z_M, ∑ q ∈ range z_M, d p * on_A k 1 q p * c q - ∑ p ∈ range z_M, ∑ q ∈ range z_M, d p * on_A k 0 q p * d q := by
    rw [quad_sum, mul_sum, ← sum_sub_distrib]
    --> ⊢ ∑ a ∈ range z_M, quad z_M (fun p q => on_X k p a * on_L k q a) c = ∑ x ∈ range z_M, (2 * ∑ q ∈ range z_M, d x * on_A k 1 q x * c q - ∑ q ∈ range z_M, d x * on_A k 0 q x * d q)
    refine sum_congr rfl fun r _ => ?_
    --> r : ℕ;  x✝ : r ∈ range z_M
    --> ⊢ quad z_M (fun p q => on_X k p r * on_L k q r) c = 2 * ∑ q ∈ range z_M, d r * on_A k 1 q r * c q - ∑ q ∈ range z_M, d r * on_A k 0 q r * d q
    rw [quad_outer]
    --> ⊢ (∑ i ∈ range z_M, on_X k i r * c i) * ∑ i ∈ range z_M, on_L k i r * c i = …
    simp only [on_L, sub_mul, sum_sub_distrib, mul_assoc, ← mul_sum, on_At, sum_assoc, hd]; /-> ⊢ (∑ i ∈ range z_M, on_X k i r * c i) * (2 * ∑ i ∈ range z_M, on_A k 1 i r * c i - ∑ i ∈ range z_M, on_A k 0 i r * ∑ j ∈ range z_M, on_X k j i * c j) = 2 * ((∑ i ∈ range z_M, on_X k i r * c i) * ∑ i ∈ range z_M, on_A k 1 i r * c i) - (∑ i ∈ range z_M, on_X k i r * c i) * ∑ i ∈ range z_M, on_A k 0 i r * ∑ q ∈ range z_M, on_X k q i * c q -/ ring
  have h6 : ∫ x, vall k x * (comb c x + u x) ^ 2 = (∫ x, vsm k x * (comb c x + u x) ^ 2) + on_mu k * (∫ x, (comb c x + u x) ^ 2) -
      (∫ x, U0 x * (comb c x + u x) ^ 2) -
      ∫ x, (∑ A ∈ range 12, nu_Z A * ((1 - z_tau) / 272) * (1 / ‖x - pt (nu_X A)‖ ^ 2)) * (comb c x + u x) ^ 2 := by
    simp (disch := fun_prop) only [← integral_const_mul, ← integral_add, ← integral_sub]
    --> ⊢ … = ∫ (a : Space), vsm k a * (comb c a + u a) ^ 2 + on_mu k * (comb c a + u a) ^ 2 - U0 a * (comb c a + u a) ^ 2 - (∑ A ∈ range 12, nu_Z A * ((1 - z_tau) / 272) * (1 / ‖a - pt (nu_X A)‖ ^ 2)) * (comb c a + u a) ^ 2
    congr 1; ext x; simp only [vsm, vall, vone, tiltV, pot0 H.P, pot1 H.P, pot2 H.P]; ring
  unfold on_H
  --> ⊢ (quad z_M (fun p q => z_tau * fx_T p q - fx_U0 (max p q) (min p q) + (pt_M (4 + k) p q - tl_e k * pt_M 0 p q + 2 * tl_p k * pt_M 1 p q - tl_r k * pt_M 2 p q - on_mu k * z_S p q) - on_A k 2 q p + ∑ r ∈ range z_M, on_X k p r * on_L k q r) c + …) + … ≤ …
  rw [form₁_self (weight_vall H k) ht.trial, ← Kin, h6, quad_add, quad_sub, quad_add, quad_sub, quad_mul, h5]
  simp only [quad] at h1 h2 ⊢
  --> h1 : z_tau * (∑ i ∈ range z_M, ∑ j ∈ range z_M, c i * fx_T i j * c j + ∫ (x : Space), cover x * u x ^ 2) ≤ z_tau * Kin fun x => comb c x + u x
  --> h2 : … ≤ (∑ x ∈ range z_M, ∑ x_1 ∈ range z_M, c x * fx_U0 (max x x_1) (min x x_1) * c x_1 + …) - …
  --> ⊢ (long)
  linarith

end Cav
end
end

-- Module Lft
section
/-! Sums over electrons and over pairs, and the consequences of the Pauli principle that are needed. -/
noncomputable section
open QM Finset Numerics QM.Fock
namespace Cav

def ov (f g : Space → ℝ) : ℝ := ∫ y, f y * g y

theorem ov_comm (f g) : ov f g = ov g f := by simp only [ov, mul_comm]

def ov2 (u : Config 2 → ℝ) (f g : Space → ℝ) : ℝ := ∫ y, f (y 0) * g (y 1) * u y

def gam (ψ : Config 34 → ℝ) (f g : Space → ℝ) : ℝ :=
  ∑ s ∈ range 2, inner ℝ (destroy s f (embed 17 ψ)) (destroy s g (embed 17 ψ))

def Gam (ψ : Config 34 → ℝ) (f g f' g' : Space → ℝ) : ℝ := ∑ s ∈ range 2, ∑ t ∈ range 2,
  inner ℝ (destroy t g (destroy s f (embed 17 ψ))) (destroy t g' (destroy s f' (embed 17 ψ)))

theorem gam_comm (ψ f g) : gam ψ f g = gam ψ g f := by simp only [gam, real_inner_comm]

def Lift (ψ : Config 34 → ℝ) (q : (Space → ℝ) → ℝ) (Q : ℝ) : Prop :=
  ∃ R : Fin 34 → ℝ, (∀ i, (Slice.one i).Lifts ψ q (R i)) ∧ ∑ i, R i = Q

def Lift2 (ψ : Config 34 → ℝ) (q : (Config 2 → ℝ) → ℝ) (Q : ℝ) : Prop := ∃ R : Fin 34 → Fin 34 → ℝ,
  (∀ i j (h : i ≠ j), (Slice.several ![i, j] (Slice.injective_pair h)).Lifts ψ q (R i j)) ∧
    ∑ i, ∑ j ∈ Iio i, (R i j + R j i) = Q

variable {ψ : Config 34 → ℝ} {Q R : ℝ} {f g f' g' : Space → ℝ}

theorem Lift.add {q r} : Lift ψ q Q → Lift ψ r R → Lift ψ (fun u => q u + r u) (Q + R)
  | ⟨_, h, e⟩, ⟨_, h', e'⟩ => ⟨_, fun i => (h i).add (h' i), by rw [sum_add_distrib, e, e']⟩

theorem Lift.sub {q r} : Lift ψ q Q → Lift ψ r R → Lift ψ (fun u => q u - r u) (Q - R)
  | ⟨_, h, e⟩, ⟨_, h', e'⟩ => ⟨_, fun i => (h i).sub (h' i), by rw [sum_sub_distrib, e, e']⟩

theorem Lift.mul {q} (c : ℝ) : Lift ψ q Q → Lift ψ (fun u => c * q u) (c * Q)
  | ⟨_, h, e⟩ => ⟨_, fun i => (h i).const_mul c, by rw [← mul_sum, e]⟩

theorem Lift.sum {q : ℕ → (Space → ℝ) → ℝ} {Q : ℕ → ℝ} (n : ℕ) (h : ∀ a, Lift ψ (q a) (Q a)) :
    Lift ψ (fun u => ∑ a ∈ range n, q a u) (∑ a ∈ range n, Q a) := by
  induction n with
  --> ⊢ Lift ψ (fun u => ∑ a ∈ range 0, q a u) (∑ a ∈ range 0, Q a)
  | zero => exact ⟨fun _ => 0, fun _ => .zero, by simp⟩
  --> ih : Lift ψ (fun u => ∑ a ∈ range n, q a u) (∑ a ∈ range n, Q a)
  --> ⊢ Lift ψ (fun u => ∑ a ∈ range (n + 1), q a u) (∑ a ∈ range (n + 1), Q a)
  | succ n ih => simp only [sum_range_succ]; /-> ⊢ Lift ψ (fun u => ∑ a ∈ range n, q a u + q n u) (∑ a ∈ range n, Q a + Q n) -/ exact ih.add (h n)

theorem Lift.le {q r} (hψ : Test ψ) : Lift ψ q Q → Lift ψ r R → (∀ u, Test u → q u ≤ r u) → Q ≤ R
  | ⟨_, h, e⟩, ⟨_, h', e'⟩, k => e ▸ e' ▸ sum_le_sum fun i _ => (h i).le (h' i) fun x => k _ (Slice.test _ hψ x)

theorem lift_ov (hψ : Test ψ) (hP : Pauli 17 ψ) (hf : Rapid f) (hg : Rapid g) :
    Lift ψ (fun u => ov f u * ov g u) (gam ψ f g) :=
  ⟨_, fun i => (Slice.one i).lifts_overlaps hψ.rapid hf.weight hg.weight, by
    --> ⊢ ∑ i, (Slice.one i).rdm ψ f g = gam ψ f g
    rw [sum_by_spin 17]; /-> ⊢ ∑ s ∈ range 2, ∑ i with spin 17 i = s, (Slice.one i).rdm ψ f g = gam ψ f g -/ simp [gam, inner_destroy₁ _ hP hψ.rapid hf hg, spinRdm₁]⟩

theorem lift_norm (hψ : Test ψ) : Lift ψ (fun u => ∫ y, u y ^ 2) (34 * ∫ x, ψ x ^ 2) :=
  ⟨_, fun i => (Slice.one i).lifts_sq hψ.rapid, by simp⟩

theorem lift_form (hψ : Test ψ) {v : Space → ℝ} (hv : Weight v) :
    Lift ψ (fun u => (∫ y, gradSq u y) / 2 + ∫ y, v y * u y ^ 2) (∑ i, ((∫ x, gradSqOf i ψ x) / 2 + ∫ x, v (x i) * ψ x ^ 2)) :=
  ⟨_, fun i => by
    --> ⊢ (Slice.one i).Lifts ψ (fun u => (∫ (y : Space), gradSq u y) / 2 + ∫ (y : Space), v y * u y ^ 2) ((∫ (x : Config 34), gradSqOf i ψ x) / 2 + ∫ (x : Config 34), v (x i) * ψ x ^ 2)
    have := ((lifts_gradSq hψ i (Weight.const 1)).div_const 2).add ((Slice.one i).lifts_mean hψ.rapid hv)
    --> this : (Slice.one i).Lifts ψ (fun u => (∫ (y : Space), 1 * gradSq u y) / 2 + ∫ (y : Space), v y * u y ^ 2) ((∫ (x : Config 34), 1 * gradSqOf i ψ x) / 2 + ∫ (x : Config 34), v ((Slice.one i).get x) * ψ x ^ 2)
    simp only [one_mul] at this; exact this, rfl⟩

theorem Lift2.add {q r} : Lift2 ψ q Q → Lift2 ψ r R → Lift2 ψ (fun u => q u + r u) (Q + R)
  | ⟨_, h, e⟩, ⟨_, h', e'⟩ => ⟨_, fun i j k => (h i j k).add (h' i j k), by simp only [← e, ← e', sum_add_distrib]; /-> ⊢ ∑ x, ∑ x_1 < x, w✝¹ x x_1 + ∑ x, ∑ x_1 < x, w✝ x x_1 + (∑ x, ∑ x_1 < x, w✝¹ x_1 x + ∑ x, ∑ x_1 < x, w✝ x_1 x) = ∑ x, ∑ x_1 < x, w✝¹ x x_1 + ∑ x, ∑ x_1 < x, w✝¹ x_1 x + (∑ x, ∑ x_1 < x, w✝ x x_1 + ∑ x, ∑ x_1 < x, w✝ x_1 x) -/ ring⟩

theorem Lift2.mul {q} (c : ℝ) : Lift2 ψ q Q → Lift2 ψ (fun u => c * q u) (c * Q)
  | ⟨_, h, e⟩ => ⟨_, fun i j k => (h i j k).const_mul c, by simp only [← e, mul_sum, mul_add]⟩

theorem Lift2.sum {q : ℕ → (Config 2 → ℝ) → ℝ} {Q : ℕ → ℝ} (n : ℕ) (h : ∀ a, Lift2 ψ (q a) (Q a)) :
    Lift2 ψ (fun u => ∑ a ∈ range n, q a u) (∑ a ∈ range n, Q a) := by
  induction n with
  --> ⊢ Lift2 ψ (fun u => ∑ a ∈ range 0, q a u) (∑ a ∈ range 0, Q a)
  | zero => exact ⟨fun _ _ => 0, fun _ _ _ => .zero, by simp⟩
  --> ih : Lift2 ψ (fun u => ∑ a ∈ range n, q a u) (∑ a ∈ range n, Q a)
  --> ⊢ Lift2 ψ (fun u => ∑ a ∈ range (n + 1), q a u) (∑ a ∈ range (n + 1), Q a)
  | succ n ih => simp only [sum_range_succ]; /-> ⊢ Lift2 ψ (fun u => ∑ a ∈ range n, q a u + q n u) (∑ a ∈ range n, Q a + Q n) -/ exact ih.add (h n)

theorem Lift2.le {q r} (hψ : Test ψ) : Lift2 ψ q Q → Lift2 ψ r R → (∀ u, Test u → q u ≤ r u) → Q ≤ R
  | ⟨A, h, e⟩, ⟨B, h', e'⟩, k => by
    --> ⊢ Q ≤ R
    have l (i j) (n : i ≠ j) : A i j ≤ B i j := (h i j n).le (h' i j n) fun x => k _ (Slice.test _ hψ x)
    rw [← e, ← e']
    --> ⊢ ∑ i, ∑ j < i, (A i j + A j i) ≤ ∑ i, ∑ j < i, (B i j + B j i)
    exact sum_le_sum fun i _ => sum_le_sum fun j hj => add_le_add (l _ _ (mem_Iio.1 hj).ne') (l _ _ (mem_Iio.1 hj).ne)

theorem lift_ov2 (hψ : Test ψ) (hP : Pauli 17 ψ) (hf : Rapid f) (hg : Rapid g) (hf' : Rapid f') (hg' : Rapid g') :
    Lift2 ψ (fun u => ov2 u f g * ov2 u f' g') (Gam ψ f g f' g') :=
  ⟨fun i j => rdm₂ ψ i j (fun y => f (y 0) * g (y 1)) fun y => f' (y 0) * g' (y 1), fun i j h => by
    --> ⊢ (Slice.several ![i, j] ⋯).Lifts ψ (fun u => ov2 u f g * ov2 u f' g') ((fun i j => rdm₂ ψ i j (fun y => f (y 0) * g (y 1)) fun y => f' (y 0) * g' (y 1)) i j)
    have := (Slice.several ![i, j] (Slice.injective_pair h)).lifts_overlaps hψ.rapid (hf.pair hg).weight (hf'.pair hg').weight
    --> this : (Slice.several ![i, j] ⋯).Lifts ψ (fun u => (∫ (y : Config (Nat.succ 0).succ), f (y 0) * g (y 1) * u y) * ∫ (y : Config (Nat.succ 0).succ), f' (y 0) * g' (y 1) * u y) ((Slice.several ![i, j] ⋯).rdm ψ (fun x => f (x 0) * g (x 1)) fun x => f' (x 0) * g' (x 1))
    rwa [Slice.pair_rdm] at this, by
    --> ⊢ ∑ i, ∑ j < i, ((fun i j => rdm₂ ψ i j (fun y => f (y 0) * g (y 1)) fun y => f' (y 0) * g' (y 1)) i j + (fun i j => rdm₂ ψ i j (fun y => f (y 0) * g (y 1)) fun y => f' (y 0) * g' (y 1)) j i) = Gam ψ f g f' g'
    rw [sum_pairs_by_spin 17]; /-> ⊢ (∑ s ∈ range 2, ∑ t ∈ range 2, ∑ i with spin 17 i = s, ∑ j with spin 17 j = t ∧ j ≠ i, …) = Gam ψ f g f' g' -/ simp only [Gam, inner_destroy₂ _ _ hP hψ.rapid hf hg hf' hg', spinRdm₂]⟩

theorem lift_w (hψ : Test ψ) {w : Space → Space → ℝ} (hs : ∀ y z, w y z = w z y)
    (hw : ∀ n (i j : Fin n), Slow fun x : Config n => w (x i) (x j)) :
    Lift2 ψ (fun u => ∫ y, w (y 0) (y 1) * u y ^ 2) (2 * ∫ x, (∑ i, ∑ j ∈ Iio i, w (x i) (x j)) * ψ x ^ 2) :=
  ⟨fun i j => ∫ x, w (x i) (x j) * ψ x ^ 2,
    fun i j h => (Slice.several ![i, j] (Slice.injective_pair h)).lifts_mean hψ.rapid (hw 2 0 1).weight, by
    --> ⊢ ∑ i, ∑ j < i, ((fun i j => ∫ (x : Config 34), w (x i) (x j) * ψ x ^ 2) i j + (fun i j => ∫ (x : Config 34), w (x i) (x j) * ψ x ^ 2) j i) = 2 * ∫ (x : Config 34), (∑ i, ∑ j < i, w (x i) (x j)) * ψ x ^ 2
    have I (i j) : Integrable fun x => w (x i) (x j) * ψ x ^ 2 := ((hψ.rapid.pow 2).slow_mul (hw _ i j)).integrable
    simp only [sum_mul]
    --> ⊢ ∑ x, ∑ x_1 < x, ((∫ (x_2 : Config 34), w (x_2 x) (x_2 x_1) * ψ x_2 ^ 2) + ∫ (x_2 : Config 34), w (x_2 x_1) (x_2 x) * ψ x_2 ^ 2) = 2 * ∫ (x : Config 34), ∑ x_1, ∑ i < x_1, w (x x_1) (x i) * ψ x ^ 2
    rw [integral_finsetSum _ fun i _ => integrable_finsetSum _ fun j _ => I i j, mul_sum]
    --> ⊢ … = ∑ i, 2 * ∫ (a : Config 34), ∑ i_1 < i, w (a i) (a i_1) * ψ a ^ 2
    refine sum_congr rfl fun i _ => ?_
    --> i : Fin 34;  x✝ : i ∈ univ
    --> ⊢ ∑ x < i, ((∫ (x_1 : Config 34), w (x_1 i) (x_1 x) * ψ x_1 ^ 2) + ∫ (x_1 : Config 34), w (x_1 x) (x_1 i) * ψ x_1 ^ 2) = …
    rw [integral_finsetSum _ fun j _ => I i j, mul_sum]
    --> ⊢ … = ∑ i_1 < i, 2 * ∫ (a : Config 34), w (a i) (a i_1) * ψ a ^ 2
    exact sum_congr rfl fun j _ => by simp only [fun x : Config 34 => hs (x j) (x i)]; /-> j : Fin 34;  x✝ : j ∈ Iio i  ⊢ (∫ (x : Config 34), w (x i) (x j) * ψ x ^ 2) + ∫ (x : Config 34), w (x i) (x j) * ψ x ^ 2 = 2 * ∫ (x : Config 34), w (x i) (x j) * ψ x ^ 2 -/ ring⟩

theorem inner_cc (s t) (hf : Rapid f) (hg : Rapid g) (v w : Fock) : inner ℝ (create s f v) (create t g w) =
    (if s = t then ov f g else 0) * inner ℝ v w - inner ℝ (destroy t g v) (destroy s f w) := …  -- left out, as it's much like another proof

def sv2 (s : ℝ) (u : Config 2 → ℝ) (f g : Space → ℝ) : ℝ := ov2 u f g + s * ov2 u g f

def SGam (s : ℝ) (Γ : (Space → ℝ) → (Space → ℝ) → (Space → ℝ) → (Space → ℝ) → ℝ) (f g f' g' : Space → ℝ) : ℝ :=
  Γ f g f' g' + s * Γ f g g' f' + s * Γ g f f' g' + s * s * Γ g f g' f'

theorem lift_sv2 (s : ℝ) (hψ : Test ψ) (hP : Pauli 17 ψ) (hf : Rapid f) (hg : Rapid g) (hf' : Rapid f') (hg' : Rapid g') :
    Lift2 ψ (fun u => sv2 s u f g * sv2 s u f' g') (SGam s (Gam ψ) f g f' g') := by
  have := (((lift_ov2 hψ hP hf hg hf' hg').add ((lift_ov2 hψ hP hf hg hg' hf').mul s)).add
    ((lift_ov2 hψ hP hg hf hf' hg').mul s)).add ((lift_ov2 hψ hP hg hf hg' hf').mul (s * s))
  --> this : Lift2 ψ (fun u => ov2 u f g * ov2 u f' g' + s * (ov2 u f g * ov2 u g' f') + s * (ov2 u g f * ov2 u f' g') + s * s * (ov2 u g f * ov2 u g' f')) (Gam ψ f g f' g' + s * Gam ψ f g g' f' + s * Gam ψ g f f' g' + s * s * Gam ψ g f g' f')
  unfold SGam; convert this using 2; simp only [sv2]; /-> x✝ : Config 2 → ℝ  ⊢ (ov2 x✝ f g + s * ov2 x✝ g f) * (ov2 x✝ f' g' + s * ov2 x✝ g' f') = ov2 x✝ f g * ov2 x✝ f' g' + s * (ov2 x✝ f g * ov2 x✝ g' f') + s * (ov2 x✝ g f * ov2 x✝ f' g') + s * s * (ov2 x✝ g f * ov2 x✝ g' f') -/ ring

/-- An orbital holds at most one electron of each spin. -/
theorem G_cond {s : ℝ} (hs : s = 1 ∨ s = -1) (hf : Rapid f) : SGam s (Gam ψ) f g f g ≤ (5 - s) * ov f f * gam ψ g g := by
  set Ψ := embed 17 ψ with hΨ
  have a (s t) := real_inner_self_nonneg (x := create s f (destroy t g Ψ))
  --> a : ∀ (s t : ℕ), 0 ≤ inner ℝ ((create s f) ((destroy t g) Ψ)) ((create s f) ((destroy t g) Ψ))
  have b := real_inner_self_nonneg (x := create 0 f (destroy 0 g Ψ) + create 1 f (destroy 1 g Ψ))
  --> b : 0 ≤ inner ℝ ((create 0 f) ((destroy 0 g) Ψ) + (create 1 f) ((destroy 1 g) Ψ)) ((create 0 f) ((destroy 0 g) Ψ) + (create 1 f) ((destroy 1 g) Ψ))
  have c := real_inner_self_nonneg (x := destroy 0 f (destroy 1 g Ψ) + destroy 1 f (destroy 0 g Ψ))
  --> c : 0 ≤ inner ℝ ((destroy 0 f) ((destroy 1 g) Ψ) + (destroy 1 f) ((destroy 0 g) Ψ)) ((destroy 0 f) ((destroy 1 g) Ψ) + (destroy 1 f) ((destroy 0 g) Ψ))
  simp only [inner_add_left, inner_add_right, inner_cc _ _ hf hf, if_true, zero_ne_one, one_ne_zero, if_false] at a b c
  --> a : ∀ (s t : ℕ), 0 ≤ ov f f * inner ℝ ((destroy t g) Ψ) ((destroy t g) Ψ) - inner ℝ ((destroy s f) ((destroy t g) Ψ)) ((destroy s f) ((destroy t g) Ψ))
  --> c : 0 ≤ inner ℝ ((destroy 0 f) ((destroy 1 g) Ψ)) ((destroy 0 f) ((destroy 1 g) Ψ)) + inner ℝ ((destroy 1 f) ((destroy 0 g) Ψ)) ((destroy 0 f) ((destroy 1 g) Ψ)) + (inner ℝ ((destroy 0 f) ((destroy 1 g) Ψ)) ((destroy 1 f) ((destroy 0 g) Ψ)) + inner ℝ ((destroy 1 f) ((destroy 0 g) Ψ)) ((destroy 1 f) ((destroy 0 g) Ψ)))
  have d (s t) : destroy t g (destroy s f Ψ) = -destroy s f (destroy t g Ψ) := destroy_destroy ..
  simp only [SGam, Gam, gam, ← hΨ, d, inner_neg_left, inner_neg_right, sum_range_succ, sum_range_zero]
  rcases hs with rfl | rfl <;> linarith [a 0 0, a 0 1, a 1 0, a 1 1]

def Qb (ψ : Config 34 → ℝ) (f g f' g' : Space → ℝ) : ℝ := 2 * ov f f' * gam ψ g g' + 2 * ov g g' * gam ψ f f' -
  ov f g' * gam ψ g f' - ov g f' * gam ψ f g' - (4 * ov f f' * ov g g' - 2 * ov f g' * ov g f') * ∫ x, ψ x ^ 2

theorem Q_id (hψ : Test ψ) (hP : Pauli 17 ψ) (hf : Rapid f) (hg : Rapid g) (hf' : Rapid f') (hg' : Rapid g') :
    Gam ψ f g f' g' = Qb ψ f g f' g' + ∑ s ∈ range 2, ∑ t ∈ range 2,
      inner ℝ (create s f (create t g (embed 17 ψ))) (create s f' (create t g' (embed 17 ψ))) := by
  have n : ∫ x, ψ x ^ 2 = inner ℝ (embed 17 ψ) (embed 17 ψ) := by simp only [inner_embed hP hψ.rapid hψ.rapid, sq]
  simp only [Gam, Qb, gam, n]
  generalize embed 17 ψ = Ψ
  --> Ψ : Fock  ⊢ (long)
  have e (s t) : inner ℝ (create s f (create t g Ψ)) (create s f' (create t g' Ψ)) =
      ov f f' * ov g g' * inner ℝ Ψ Ψ - ov f f' * inner ℝ (destroy t g Ψ) (destroy t g' Ψ) -
      ov g g' * inner ℝ (destroy s f Ψ) (destroy s f' Ψ) + inner ℝ (destroy t g (destroy s f Ψ)) (destroy t g' (destroy s f' Ψ)) +
      if s = t then ov f g' * inner ℝ (destroy t g Ψ) (destroy s f' Ψ) + ov g f' * inner ℝ (destroy s f Ψ) (destroy t g' Ψ) -
        ov f g' * ov g f' * inner ℝ Ψ Ψ else 0 := by
    rw [inner_cc _ _ hf hf', inner_cc _ _ hg hg', destroy_create _ _ _ hf' hg, destroy_create _ _ _ hf hg']
    --> ⊢ (if s = s then ov f f' else 0) * ((if t = t then ov g g' else 0) * inner ℝ Ψ Ψ - inner ℝ ((destroy t g') Ψ) ((destroy t g) Ψ)) - inner ℝ ((if s = t then ∫ (y : Space), f' y * g y else 0) • Ψ - (create t g) ((destroy s f') Ψ)) ((if s = t then ∫ (y : Space), f y * g' y else 0) • Ψ - (create t g') ((destroy s f) Ψ)) = …
    simp only [inner_sub_left, inner_sub_right, real_inner_smul_left, real_inner_smul_right, inner_cc _ _ hg hg', if_true]
    rw [inner_create, ← inner_destroy, ← ov, ← ov, ov_comm f' g, ← inner_create t (destroy s f' Ψ), inner_create]
    simp only [real_inner_comm (destroy t g' Ψ), real_inner_comm (destroy s f' Ψ), real_inner_comm (destroy t g' (destroy s f' Ψ))]
    split_ifs <;> ring
  simp only [e, sum_range_succ, sum_range_zero, if_true, zero_ne_one, one_ne_zero, if_false]; ring

/-- Two holes. -/
theorem Q_cond {s : ℝ} (hs : s = 1 ∨ s = -1) (hψ : Test ψ) (hP : Pauli 17 ψ) (n : ℕ) {u c : ℕ → Space → ℝ}
    (hu : ∀ i, Rapid (u i)) (hc : ∀ i, Rapid (c i)) :
    2 * ((2 - s) * (∑ i ∈ range n, ∑ j ∈ range n, (ov (u i) (u j) * gam ψ (c i) (c j) + ov (c i) (c j) * gam ψ (u i) (u j) +
      2 * s * ov (u j) (c i) * gam ψ (u i) (c j))) -
      (2 - s) * (2 * ∑ i ∈ range n, ∑ j ∈ range n, (ov (u i) (u j) * ov (c i) (c j) + s * ov (u i) (c j) * ov (u j) (c i))) * ∫ x, ψ x ^ 2) ≤
    ∑ i ∈ range n, ∑ j ∈ range n, SGam s (Gam ψ) (u i) (c i) (u j) (c j) := by
  let v (a b i) := create a (u i) (create b (c i) (embed 17 ψ)) + s • create a (c i) (create b (u i) (embed 17 ψ))
  let X (i j) := ov (u j) (c i) * gam ψ (u i) (c j)
  have e (i j) : SGam s (Gam ψ) (u i) (c i) (u j) (c j) = 2 * (2 - s) * (ov (u i) (u j) * gam ψ (c i) (c j) + ov (c i) (c j) * gam ψ (u i) (u j) +
      2 * s * ov (u j) (c i) * gam ψ (u i) (c j)) -
      (4 * (2 - s) * ∫ x, ψ x ^ 2) * (ov (u i) (u j) * ov (c i) (c j) + s * ov (u i) (c j) * ov (u j) (c i)) +
      2 * (2 - s) * s * (X j i - X i j) + (inner ℝ (v 0 0 i) (v 0 0 j) + inner ℝ (v 0 1 i) (v 0 1 j) + inner ℝ (v 1 0 i) (v 1 0 j) + inner ℝ (v 1 1 i) (v 1 1 j)) := by
    simp (disch := first | exact hu _ | exact hc _) only [SGam, Q_id hψ hP, Qb, v, X, sum_range_succ, sum_range_zero,
      inner_add_left, inner_add_right, real_inner_smul_left, real_inner_smul_right, ov_comm (c i) (u j), gam_comm ψ (c i) (u j)]
    rcases hs with rfl | rfl <;> ring
  have p (a b) : 0 ≤ ∑ i ∈ range n, ∑ j ∈ range n, inner ℝ (v a b i) (v a b j) := by
    simp only [← inner_sum, ← sum_inner]; /-> ⊢ 0 ≤ inner ℝ (∑ i ∈ range n, v a b i) (∑ i ∈ range n, v a b i) -/ exact real_inner_self_nonneg
  simp only [e, sum_add_distrib, sum_sub_distrib, ← mul_sum]
  rw [sum_comm (f := fun i j => X j i)]
  linarith [p 0 0, p 0 1, p 1 0, p 1 1]

end Cav
end
end

-- Module Baz
def Baz.Facts : Prop :=
  (∀ «a» : ℕ, «a» < (Numerics.«si_m») → (∀ «i» : ℕ, «i» < (Numerics.«si_n» «a») → ((Numerics.«si_p» «a» «i») < (Numerics.«z_M»)))) ∧
  (∀ «k» : ℕ, «k» < (Numerics.«pa_n») → (((Numerics.«pa_a» «k») < (Numerics.«si_m»)) ∧ (((Numerics.«pa_b» «k») < (Numerics.«si_m»)) ∧ (∀ «i» : ℕ, «i» < (Numerics.«si_n» (Numerics.«pa_a» «k»)) → (∀ «j» : ℕ, «j» < (Numerics.«si_n» (Numerics.«pa_b» «k»)) → (∀ «n» : ℕ, «n» < (Numerics.«r_n») → ((0 : ℝ) < ((((2 : ℝ) * (Numerics.«z_a» (Numerics.«si_p» (Numerics.«pa_a» «k») «i»))) * (Numerics.«z_a» (Numerics.«si_p» (Numerics.«pa_b» «k») «j»))) + ((Numerics.«r_b» «n») * ((Numerics.«z_a» (Numerics.«si_p» (Numerics.«pa_a» «k») «i»)) + (Numerics.«z_a» (Numerics.«si_p» (Numerics.«pa_b» «k») «j»)))))))))))) ∧
  True
section
/-! The short-range repulsion lies above an operator of finite rank. -/
noncomputable section
open QM Finset Numerics
namespace Cav

def HI (f : Config 2 → ℝ) (v : ℝ) : Prop := Integrable f ∧ ∫ y, f y = v

theorem HI.congr {f g v} (h : HI f v) (e : ∀ y, f y = g y) : HI g v := funext e ▸ h

theorem HI.mul {f v} (h : HI f v) (c : ℝ) : HI (fun y => c * f y) (c * v) := ⟨h.1.const_mul c, by rw [integral_const_mul, h.2]⟩

theorem HI.add {f g v w} (h : HI f v) (k : HI g w) : HI (fun y => f y + g y) (v + w) :=
  ⟨h.1.add k.1, by rw [integral_add h.1 k.1, h.2, k.2]⟩

theorem HI.sum {f : ℕ → Config 2 → ℝ} {v : ℕ → ℝ} {n : ℕ} (h : ∀ a < n, HI (f a) (v a)) :
    HI (fun y => ∑ a ∈ range n, f a y) (∑ a ∈ range n, v a) :=
  ⟨integrable_finsetSum _ fun a ha => (h a (mem_range.1 ha)).1,
    (integral_finsetSum _ fun a ha => (h a (mem_range.1 ha)).1).trans (sum_congr rfl fun a ha => (h a (mem_range.1 ha)).2)⟩

theorem HI_prod {F : Space → Space → ℝ} {v} : HI (fun y => F (y 0) (y 1)) v ↔
    Integrable (fun p : Space × Space => F p.1 p.2) ∧ ∫ p : Space × Space, F p.1 p.2 = v := by
  have m := volume_preserving_finTwoArrow Space
  --> m : MeasurePreserving (⇑MeasurableEquiv.finTwoArrow) volume volume
  rw [← m.integrable_comp_emb (MeasurableEquiv.measurableEmbedding _), ← m.integral_comp']; /-> ⊢ HI (fun y => F (y 0) (y 1)) v ↔ Integrable ((fun p => F p.1 p.2) ∘ ⇑MeasurableEquiv.finTwoArrow) volume ∧ ∫ (x : Fin 2 → Space), F (MeasurableEquiv.finTwoArrow x).1 (MeasurableEquiv.finTwoArrow x).2 = v -/ rfl

theorem HI.swap {F : Space → Space → ℝ} {v} (h : HI (fun y => F (y 0) (y 1)) v) : HI (fun y => F (y 1) (y 0)) v :=
  (HI_prod (F := fun x y => F y x)).2 ⟨(HI_prod.1 h).1.swap, (integral_prod_swap fun p : Space × Space => F p.1 p.2).trans (HI_prod.1 h).2⟩

theorem HI_G {p q b : ℝ} (hp : 0 < p) (hq : 0 < q) (h : 0 < p * q + b * (p + q)) (P Q : Space) :
    HI (fun y => G p P (y 0) * (G q Q (y 1) * G b (y 0) (y 1))) (g4 p q b (‖P - Q‖ ^ 2)) := by
  have h1 : 0 < q + b := by by_contra! c; /-> c : q + b ≤ 0  ⊢ False -/ nlinarith [mul_pos hq hq, mul_nonpos_of_nonpos_of_nonneg c (add_pos hp hq).le]
  have e2 : p + q * b / (q + b) = (p * q + b * (p + q)) / (q + b) := by field_simp; /-> ⊢ p * (q + b) + q * b = p * q + b * (p + q) -/ ring
  have h2 : 0 < p + q * b / (q + b) := by rw [e2]; /-> ⊢ 0 < (p * q + b * (p + q)) / (q + b) -/ positivity
  have inn (x) : ∫ y, G p P x * (G q Q y * G b x y) = G p P x * G (q * b / (q + b)) Q x * √(Real.pi / (q + b)) ^ 3 := by
    rw [integral_const_mul, int_GG h1, gs, norm_sub_rev, mul_assoc]; /-> ⊢ G p P x * (Real.exp (-(q * b / (q + b)) * ‖x - Q‖ ^ 2) * √(Real.pi / (q + b)) ^ 3) = G p P x * (G (q * b / (q + b)) Q x * √(Real.pi / (q + b)) ^ 3) -/ rfl
  have val : ∫ x, ∫ y, G p P x * (G q Q y * G b x y) = g4 p q b (‖P - Q‖ ^ 2) := by
    simp only [inn, integral_mul_const, int_GG h2, gs, g4]
    --> ⊢ Real.exp (-(p * (q * b / (q + b)) / (p + q * b / (q + b))) * ‖P - Q‖ ^ 2) * √(Real.pi / (p + q * b / (q + b))) ^ 3 * √(Real.pi / (q + b)) ^ 3 = Real.exp (-(b * p * q / (p * q + b * (p + q))) * ‖P - Q‖ ^ 2) * (Real.pi / √(p * q + b * (p + q))) ^ 3
    rw [mul_assoc, ← mul_pow, ← Real.sqrt_mul (by positivity), e2]
    --> ⊢ Real.exp (-(p * (q * b / (q + b)) / ((p * q + b * (p + q)) / (q + b))) * ‖P - Q‖ ^ 2) * √(Real.pi / ((p * q + b * (p + q)) / (q + b)) * (Real.pi / (q + b))) ^ 3 = …
    generalize p * q + b * (p + q) = e at h
    --> e : ℝ;  h : 0 < e
    --> ⊢ Real.exp (-(p * (q * b / (q + b)) / (e / (q + b))) * ‖P - Q‖ ^ 2) * √(Real.pi / (e / (q + b)) * (Real.pi / (q + b))) ^ 3 = Real.exp (-(b * p * q / e) * ‖P - Q‖ ^ 2) * (Real.pi / √e) ^ 3
    rw [show Real.pi / (e / (q + b)) * (Real.pi / (q + b)) = Real.pi ^ 2 / e by field_simp, Real.sqrt_div' _ h.le, Real.sqrt_sq Real.pi_pos.le]
    --> ⊢ … * (Real.pi / √e) ^ 3 = …
    congr 4; /-> ⊢ p * (q * b / (q + b)) / (e / (q + b)) = b * p * q / e -/ field_simp
  have pos (x y) : 0 < G p P x * (G q Q y * G b x y) := mul_pos G_pos (mul_pos G_pos G_pos)
  have I : Integrable (fun z : Space × Space => G p P z.1 * (G q Q z.2 * G b z.1 z.2)) (volume.prod volume) := by
    refine (integrable_prod_iff (Continuous.aestronglyMeasurable (by unfold G; fun_prop))).2
      ⟨.of_forall fun x => .of_integral_ne_zero ?_, .of_integral_ne_zero ?_⟩
    --> x : Space  ⊢ ∫ (a : Space), G p P (x, a).1 * (G q Q (x, a).2 * G b (x, a).1 (x, a).2) ≠ 0
    · simp only [inn]; unfold G; /-> ⊢ Real.exp (-p * ‖x - P‖ ^ 2) * Real.exp (-(q * b / (q + b)) * ‖x - Q‖ ^ 2) * √(Real.pi / (q + b)) ^ 3 ≠ 0 -/ positivity
    --> ⊢ ∫ (a : Space) (y : Space), ‖G p P (a, y).1 * (G q Q (a, y).2 * G b (a, y).1 (a, y).2)‖ ≠ 0
    · simp only [Real.norm_of_nonneg (pos _ _).le, val, g4]; /-> ⊢ Real.exp (-(b * p * q / (p * q + b * (p + q))) * ‖P - Q‖ ^ 2) * (Real.pi / √(p * q + b * (p + q))) ^ 3 ≠ 0 -/ positivity
  exact (HI_prod (F := fun x y => G p P x * (G q Q y * G b x y))).2 ⟨I, (integral_prod _ I).trans val⟩

def site (a : ℕ) (x : Space) : ℝ := ∑ i ∈ range (si_n a), si_c a i * zg (si_p a i) x

def Tight (a b : ℕ) : Prop := a < si_m ∧ b < si_m ∧ ∀ i < si_n a, ∀ j < si_n b, ∀ n < r_n,
  0 < 2 * z_a (si_p a i) * z_a (si_p b j) + r_b n * (z_a (si_p a i) + z_a (si_p b j))

theorem Tight.symm {a b} (h : Tight a b) : Tight b a := ⟨h.2.1, h.1, fun i hi j hj n hn => by linarith [h.2.2 j hj i hi n hn]⟩

theorem slow_wsr (K : Ker.Facts) (n) (i j : Fin n) : Slow fun x : Config n => wsr (x i) (x j) :=
  Slow.sum _ fun k hk => (Tempered.gaussian (by fun_prop) (K.2.1.2.2 k (mem_range.1 hk)).1.le).slow.const_mul _

variable (Z : Zs.Facts) (F : Baz.Facts)
include F

theorem site_eq {a} (h : a < si_m) : site a = comb (si_E a) := by
  ext x; simp only [site, comb, si_E, sum_mul]; rw [sum_comm]
  --> x : Space
  --> ⊢ ∑ i ∈ range (si_n a), si_c a i * zg (si_p a i) x = ∑ y ∈ range (si_n a), ∑ x_1 ∈ range z_M, (if si_p a y = x_1 then si_c a y else 0) * zg x_1 x
  exact sum_congr rfl fun i hi => by simp [F.1 a h i (mem_range.1 hi)]

include Z

theorem HI_site {a b c d} (h : Tight a b) (k : Tight c d) :
    HI (fun y => site a (y 0) * (site b (y 1) * (site c (y 0) * (site d (y 1) * rsr (y 0) (y 1))))) (si_R a b c d) := by
  have prim (p q r s) (hp : 0 < z_a p) (hq : 0 < z_a q) (hr : 0 < z_a r) (hs : 0 < z_a s)
      (h1 : ∀ n < r_n, 0 < 2 * z_a p * z_a q + r_b n * (z_a p + z_a q)) (h2 : ∀ n < r_n, 0 < 2 * z_a r * z_a s + r_b n * (z_a r + z_a s)) :
      HI (fun y => zg p (y 0) * (zg q (y 1) * (zg r (y 0) * (zg s (y 1) * rsr (y 0) (y 1))))) (r4 p q r s) := by
    have mul (p q) (h : 0 < z_a p + z_a q) (x) : zg p x * zg q x = z_K p q * G (z_a p + z_a q) (pt (z_P p q)) x := by
      rw [zg, zg, G_mul h.ne', z_d_eq]
      --> ⊢ Real.exp (-(z_a p * z_a q / (z_a p + z_a q)) * z_d p q) * G (z_a p + z_a q) (productCentre (z_a p) (pt (z_X p)) (z_a q) (pt (z_X q))) x = …
      congr 2; ext k; /-> k : Fin 3  ⊢ (productCentre (z_a p) (pt (z_X p)) (z_a q) (pt (z_X q))).ofLp k = (pt (z_P p q)).ofLp k -/ simp only [productCentre, pt_apply, z_P]
    simp only [r4, ← nsq_pt]
    --> ⊢ HI … (z_K p r * z_K q s * ∑ x ∈ range r_n, r_d x * g4 (z_a p + z_a r) (z_a q + z_a s) (r_b x) (‖pt (z_P p r) - pt (z_P q s)‖ ^ 2))
    refine ((HI.sum fun n hn => (HI_G (add_pos hp hr) (add_pos hq hs) ?_ _ _).mul (r_d n)).mul _).congr fun y => ?_
    --> n : ℕ;  hn : n < r_n
    --> ⊢ 0 < (z_a p + z_a r) * (z_a q + z_a s) + r_b n * (z_a p + z_a r + (z_a q + z_a s))
    · have u := add_pos hp hq; have v := add_pos hr hs
      --> u : 0 < z_a p + z_a q;  v : 0 < z_a r + z_a s
      refine pos_of_mul_pos_left ?_ (mul_pos u v).le
      --> ⊢ 0 < ((z_a p + z_a r) * (z_a q + z_a s) + …) * ((z_a p + z_a q) * (z_a r + z_a s))
      nlinarith [mul_pos (mul_pos (h1 n hn) v) (add_pos u v), mul_pos (mul_pos (h2 n hn) u) (add_pos u v), sq_nonneg (z_a p * z_a s - z_a q * z_a r)]
    --> y : Config 2
    --> ⊢ z_K p r * z_K q s * ∑ a ∈ range r_n, r_d a * (G (z_a p + z_a r) (pt (z_P p r)) (y 0) * (G (z_a q + z_a s) (pt (z_P q s)) (y 1) * G (r_b a) (y 0) (y 1))) = …
    · trans (zg p (y 0) * zg r (y 0)) * (zg q (y 1) * zg s (y 1)) * rsr (y 0) (y 1)
      --> ⊢ … = zg p (y 0) * zg r (y 0) * (zg q (y 1) * zg s (y 1)) * rsr (y 0) (y 1)
      · simp only [mul p r (add_pos hp hr), mul q s (add_pos hq hs), rsr, mul_sum, G_symm _ (y 0)]
        --> ⊢ ∑ i ∈ range r_n, z_K p r * z_K q s * (r_d i * (… * (… * G (r_b i) (y 1) (y 0)))) = ∑ i ∈ range r_n, z_K p r * G (z_a p + z_a r) (pt (z_P p r)) (y 0) * (z_K q s * G (z_a q + z_a s) (pt (z_P q s)) (y 1)) * (r_d i * G (r_b i) (y 1) (y 0))
        exact sum_congr rfl fun _ _ => by ring
      --> ⊢ zg p (y 0) * zg r (y 0) * (zg q (y 1) * zg s (y 1)) * rsr (y 0) (y 1) = …
      · ring
  have P {a i} (h : a < si_m) (hi : i < si_n a) := bpos Z (F.1 a h i hi)
  --> P : ∀ {a i : ℕ}, a < si_m → i < si_n a → 0 < z_a (si_p a i)
  refine (HI.sum fun i hi => (HI.sum fun j hj => (HI.sum fun m hm => (HI.sum fun l hl =>
    (prim _ _ _ _ (P h.1 hi) (P h.2.1 hj) (P k.1 hm) (P k.2.1 hl) (h.2.2 i hi j hj) (k.2.2 m hm l hl)).mul _).mul _).mul _).mul _).congr fun y => ?_
  --> y : Config 2
  --> ⊢ ∑ a_1 ∈ range (si_n a), si_c a a_1 * ∑ a_2 ∈ range (si_n b), si_c b a_2 * ∑ a_3 ∈ range (si_n c), si_c c a_3 * ∑ a_4 ∈ range (si_n d), si_c d a_4 * (zg (si_p a a_1) (y 0) * (zg (si_p b a_2) (y 1) * (zg (si_p c a_3) (y 0) * (zg (si_p d a_4) (y 1) * rsr (y 0) (y 1))))) = …
  have e (a x) (t : ℝ) : ∑ i ∈ range (si_n a), si_c a i * (zg (si_p a i) x * t) = site a x * t := by simp only [site, sum_mul, mul_assoc]
  rw [← e]; refine sum_congr rfl fun i _ => ?_
  --> i : ℕ;  x✝ : i ∈ range (si_n a)
  --> ⊢ si_c a i * ∑ a_1 ∈ range (si_n b), si_c b a_1 * ∑ a_2 ∈ range (si_n c), si_c c a_2 * ∑ a_3 ∈ range (si_n d), si_c d a_3 * (zg (si_p a i) (y 0) * (zg (si_p b a_1) (y 1) * (zg (si_p c a_2) (y 0) * (zg (si_p d a_3) (y 1) * rsr (y 0) (y 1))))) = si_c a i * (zg (si_p a i) (y 0) * …)
  simp only [mul_left_comm (si_c _ _) (zg (si_p a i) _), ← mul_sum]; congr 2
  --> ⊢ ∑ i ∈ range (si_n b), si_c b i * ∑ i_1 ∈ range (si_n c), si_c c i_1 * ∑ i_2 ∈ range (si_n d), si_c d i_2 * (zg (si_p b i) (y 1) * (zg (si_p c i_1) (y 0) * (zg (si_p d i_2) (y 1) * rsr (y 0) (y 1)))) = site b (y 1) * …
  rw [← e]; refine sum_congr rfl fun j _ => ?_
  --> j : ℕ;  x✝ : j ∈ range (si_n b)
  --> ⊢ si_c b j * ∑ i ∈ range (si_n c), si_c c i * ∑ i_1 ∈ range (si_n d), si_c d i_1 * (zg (si_p b j) (y 1) * (zg (si_p c i) (y 0) * (zg (si_p d i_1) (y 1) * rsr (y 0) (y 1)))) = si_c b j * (zg (si_p b j) (y 1) * …)
  simp only [mul_left_comm (si_c _ _) (zg (si_p b j) _), ← mul_sum]; congr 2
  --> ⊢ ∑ i ∈ range (si_n c), si_c c i * ∑ i_1 ∈ range (si_n d), si_c d i_1 * … = site c (y 0) * (site d (y 1) * rsr (y 0) (y 1))
  rw [← e]; refine sum_congr rfl fun m _ => ?_
  --> m : ℕ;  x✝ : m ∈ range (si_n c)
  --> ⊢ si_c c m * ∑ i ∈ range (si_n d), si_c d i * (zg (si_p c m) (y 0) * (zg (si_p d i) (y 1) * rsr (y 0) (y 1))) = si_c c m * (zg (si_p c m) (y 0) * (site d (y 1) * rsr (y 0) (y 1)))
  simp only [mul_left_comm (si_c _ _) (zg (si_p c m) _), ← mul_sum, e]

theorem bazley (K : Ker.Facts) {u : Config 2 → ℝ} (hu : Test u) (τ : ℕ → ℕ → ℝ) :
    ∑ s ∈ range 2, (2 * ∑ k ∈ range pa_n, τ s k * sv2 (sgn s) u (comb (si_E (pa_a k))) (comb (si_E (pa_b k))) -
      2 * quad pa_n (pa_R s) (τ s)) ≤ ∫ y, wsr (y 0) (y 1) * u y ^ 2 := by
  have T {k} (hk : k < pa_n) : Tight (pa_a k) (pa_b k) := F.2.1 k hk
  have sw {a b c d} (h : Tight a b) (k : Tight c d) := HI.swap
    (F := fun x y => site a x * (site b y * (site c x * (site d y * rsr x y)))) (HI_site Z F h k)
  --> sw : ∀ {a b c d : ℕ}, Tight a b → Tight c d → HI (fun y => site a (y 1) * (site b (y 0) * (site c (y 1) * (site d (y 0) * rsr (y 1) (y 0))))) (si_R a b c d)
  let α (k) := τ 0 k + τ 1 k
  let β (k) := τ 0 k - τ 1 k
  let χ (y : Config 2) := ∑ k ∈ range pa_n, (α k * (site (pa_a k) (y 0) * site (pa_b k) (y 1)) + β k * (site (pa_b k) (y 0) * site (pa_a k) (y 1)))
  have h1 := (HI.sum fun k hk => HI.sum fun l hl => ((((HI_site Z F (T hk) (T hl)).mul (α k * α l)).add
    ((HI_site Z F (T hk) (T hl).symm).mul (α k * β l))).add ((sw (T hk) (T hl).symm).mul (β k * α l))).add
    ((sw (T hk) (T hl)).mul (β k * β l))).congr (g := fun y => χ y * χ y * rsr (y 0) (y 1)) fun y => by
      --> y : Config 2  ⊢ (long)
      simp only [χ]; rw [sum_mul_sum]
      simp only [sum_mul, show rsr (y 1) (y 0) = rsr (y 0) (y 1) by simp only [rsr, G_symm _ (y 0)]]
      exact sum_congr rfl fun _ _ => sum_congr rfl fun _ _ => by ring
  --> h1 : HI (fun y => χ y * χ y * rsr (y 0) (y 1)) (∑ a ∈ range pa_n, ∑ a_1 ∈ range pa_n, (α a * α a_1 * si_R (pa_a a) (pa_b a) (pa_a a_1) (pa_b a_1) + α a * β a_1 * si_R (pa_a a) (pa_b a) (pa_b a_1) (pa_a a_1) + β a * α a_1 * si_R (pa_a a) (pa_b a) (pa_b a_1) (pa_a a_1) + β a * β a_1 * si_R (pa_a a) (pa_b a) (pa_a a_1) (pa_b a_1)))
  have o {a b} (h : Tight a b) : HI (fun y => site a (y 0) * site b (y 1) * u y) (ov2 u (comb (si_E a)) (comb (si_E b))) := by
    rw [site_eq F h.1, site_eq F h.2.1]
    --> ⊢ HI (fun y => comb (si_E a) (y 0) * comb (si_E b) (y 1) * u y) (ov2 u (comb (si_E a)) (comb (si_E b)))
    exact ⟨(((trial_comb Z _).rapid.pair (trial_comb Z _).rapid).mul_slow hu.slow).integrable, rfl⟩
  have h2 := (HI.sum fun k hk => ((o (T hk)).mul (α k)).add ((o (T hk).symm).mul (β k))).congr (g := fun y => χ y * u y) fun y => by
    --> y : Config 2
    --> ⊢ ∑ a ∈ range pa_n, (α a * (site (pa_a a) (y 0) * site (pa_b a) (y 1) * u y) + β a * (site (pa_b a) (y 0) * site (pa_a a) (y 1) * u y)) = χ y * u y
    simp only [χ, sum_mul]; /-> ⊢ … = ∑ i ∈ range pa_n, (α i * (site (pa_a i) (y 0) * site (pa_b i) (y 1)) + β i * (site (pa_b i) (y 0) * site (pa_a i) (y 1))) * u y -/ exact sum_congr rfl fun _ _ => by ring
  --> h2 : HI (fun y => χ y * u y) (∑ a ∈ range pa_n, (α a * ov2 u (comb (si_E (pa_a a))) (comb (si_E (pa_b a))) + β a * ov2 u (comb (si_E (pa_b a))) (comb (si_E (pa_a a)))))
  have h3 := h1.add (g := fun y => wsr (y 0) (y 1) * u y ^ 2) ⟨((hu.rapid.pow 2).slow_mul (slow_wsr K 2 0 1)).integrable, rfl⟩
  --> h3 : HI (fun y => χ y * χ y * rsr (y 0) (y 1) + wsr (y 0) (y 1) * u y ^ 2) (∑ a ∈ range pa_n, ∑ a_1 ∈ range pa_n, (α a * α a_1 * si_R (pa_a a) (pa_b a) (pa_a a_1) (pa_b a_1) + α a * β a_1 * si_R (pa_a a) (pa_b a) (pa_b a_1) (pa_a a_1) + β a * α a_1 * si_R (pa_a a) (pa_b a) (pa_b a_1) (pa_a a_1) + β a * β a_1 * si_R (pa_a a) (pa_b a) (pa_a a_1) (pa_b a_1)) + ∫ (y : Config 2), (fun y => wsr (y 0) (y 1) * u y ^ 2) y)
  have := integral_mono_ae (h2.mul 2).1 h3.1 (by
    --> ⊢ (fun y => 2 * (χ y * u y)) ≤ᵐ[volume] fun y => χ y * χ y * rsr (y 0) (y 1) + wsr (y 0) (y 1) * u y ^ 2
    filter_upwards [ae_distinct] with y hy
    --> y : Config 2;  hy : ∀ (i j : Fin 2), i ≠ j → y i ≠ y j
    --> ⊢ 2 * (χ y * u y) ≤ χ y * χ y * rsr (y 0) (y 1) + wsr (y 0) (y 1) * u y ^ 2
    obtain ⟨a, b⟩ := recip K (hy 0 1 (by simp))
    --> a : 0 < wsr (y 0) (y 1);  b : 1 ≤ wsr (y 0) (y 1) * rsr (y 0) (y 1)
    refine le_of_mul_le_mul_left ?_ a
    --> ⊢ wsr (y 0) (y 1) * (2 * (χ y * u y)) ≤ wsr (y 0) (y 1) * (χ y * χ y * rsr (y 0) (y 1) + wsr (y 0) (y 1) * u y ^ 2)
    nlinarith [sq_nonneg (χ y - wsr (y 0) (y 1) * u y), mul_le_mul_of_nonneg_left b (sq_nonneg (χ y))])
  --> this : ∫ (x : Config 2), 2 * (χ x * u x) ≤ ∫ (x : Config 2), χ x * χ x * rsr (x 0) (x 1) + wsr (x 0) (x 1) * u x ^ 2
  rw [(h2.mul 2).2, h3.2, ← sub_le_iff_le_add'] at this
  refine le_trans (le_of_eq ?_) this
  simp only [sum_range_succ (n := 1), sum_range_one, quad, mul_sum, ← sum_sub_distrib, ← sum_add_distrib]
  refine sum_congr rfl fun k _ => ?_
  --> k : ℕ;  x✝ : k ∈ range pa_n  ⊢ (long)
  rw [sub_add_sub_comm, ← sum_add_distrib]
  congr 1
  --> ⊢ 2 * (τ 0 k * sv2 (sgn 0) u (comb (si_E (pa_a k))) (comb (si_E (pa_b k)))) + 2 * (τ 1 k * sv2 (sgn 1) u (comb (si_E (pa_a k))) (comb (si_E (pa_b k)))) = 2 * (α k * ov2 u (comb (si_E (pa_a k))) (comb (si_E (pa_b k))) + β k * ov2 u (comb (si_E (pa_b k))) (comb (si_E (pa_a k))))
  · simp [sgn, sv2, α, β]; /-> ⊢ 2 * (τ 0 k * (… + …)) + 2 * (τ 1 k * (ov2 u (comb (si_E (pa_a k))) (comb (si_E (pa_b k))) + -ov2 u (comb (si_E (pa_b k))) (comb (si_E (pa_a k))))) = 2 * ((τ 0 k + τ 1 k) * ov2 u (comb (si_E (pa_a k))) (comb (si_E (pa_b k))) + (τ 0 k - τ 1 k) * ov2 u (comb (si_E (pa_b k))) (comb (si_E (pa_a k)))) -/ ring
  --> ⊢ ∑ x ∈ range pa_n, (2 * (τ 0 k * pa_R 0 k x * τ 0 x) + 2 * (τ 1 k * pa_R 1 k x * τ 1 x)) = ∑ a ∈ range pa_n, (α k * α a * si_R (pa_a k) (pa_b k) (pa_a a) (pa_b a) + α k * β a * si_R (pa_a k) (pa_b k) (pa_b a) (pa_a a) + β k * α a * si_R (pa_a k) (pa_b k) (pa_b a) (pa_a a) + β k * β a * si_R (pa_a k) (pa_b k) (pa_a a) (pa_b a))
  · exact sum_congr rfl fun l _ => by simp [sgn, pa_R, pa_R0, α, β]; /-> l : ℕ;  x✝ : l ∈ range pa_n  ⊢ (long) -/ ring

end Cav
end
end

-- Module Pr
def Pr.Facts : Prop :=
  (∀ «j» : ℕ, «j» < (Numerics.«pa_n») → (∀ «t» : ℕ, «t» < (Numerics.«pe_d» «j») → ((((Numerics.«pe_s» «j») + «t») < (Numerics.«pa_n»)) ∧ ((Numerics.«pa_a» ((Numerics.«pe_s» «j») + «t»)) = (Numerics.«pa_a» «j»))))) ∧
  (∀ «k» : ℕ, «k» < (Numerics.«tl_n») → (∀ «s» : ℕ, «s» < (2 : ℕ) → (Numerics.psd (Numerics.«pe_r» «s») fun «g» «h» : ℕ => ((if («g» = «h») then (0.5 : ℝ) else (0 : ℝ)) - (∑ «j» ∈ Finset.range (Numerics.«pa_n»), (((Numerics.«pe_T» «k» «s» «g» «j») * (Numerics.«pe_RT» «k» «s» «h» «j»)) + ((Numerics.«pe_al» «k» «s» «g» «j») * (Numerics.«pe_al» «k» «s» «h» «j»)))))))) ∧
  True
section
/-! The short-range repulsion of all the electrons lies above a one-electron operator. -/
set_option maxHeartbeats 200000
noncomputable section
open QM Finset Numerics
namespace Cav

theorem push {n m : ℕ} {e : ℕ → ℕ} (h : ∀ t < n, e t < m) (w F : ℕ → ℝ) :
    ∑ b ∈ range m, (∑ t ∈ range n, if e t = b then w t else 0) * F b = ∑ t ∈ range n, w t * F (e t) := by
  simp only [sum_mul]; rw [sum_comm]
  exact sum_congr rfl fun t ht => by simp [h t (mem_range.1 ht)]

theorem chunks (n a : ℕ) (e : ℕ → ℕ) (w : ℕ → ℝ) :
    (∑ b ∈ range (n / 32 + 1), if (∑ t ∈ range 32, if 32 * b + t < n ∧ e (32 * b + t) = a then 1 else 0) = 0 then 0 else
      ∑ t ∈ range 32, if 32 * b + t < n ∧ e (32 * b + t) = a then w (32 * b + t) else 0) = ∑ l ∈ range n, if e l = a then w l else 0 := by
  trans ∑ b ∈ range (n / 32 + 1), ∑ t ∈ range 32, if 32 * b + t < n ∧ e (32 * b + t) = a then w (32 * b + t) else 0
  --> ⊢ … = ∑ b ∈ range (n / 32 + 1), ∑ t ∈ range 32, if 32 * b + t < n ∧ e (32 * b + t) = a then w (32 * b + t) else 0
  · refine sum_congr rfl fun b _ => ite_eq_right_iff.2 fun h => (sum_eq_zero fun t ht => if_neg fun c => ?_).symm
    --> b : ℕ;  x✝ : b ∈ range (n / 32 + 1)
    --> h : (∑ t ∈ range 32, if 32 * b + t < n ∧ e (32 * b + t) = a then 1 else 0) = 0;  t : ℕ
    --> ht : t ∈ range 32;  c : 32 * b + t < n ∧ e (32 * b + t) = a  ⊢ False
    exact one_ne_zero ((if_pos c).symm.trans (sum_eq_zero_iff.1 h t ht))
  --> ⊢ (∑ b ∈ range (n / 32 + 1), …) = …
  rw [← sum_range_div_mod]; simp only [Nat.div_add_mod]; symm
  --> ⊢ (∑ l ∈ range n, if e l = a then w l else 0) = ∑ x ∈ range ((n / 32 + 1) * 32), if x < n ∧ e x = a then w x else 0
  refine sum_subset_zero_on_sdiff (range_mono (by omega)) (fun l hl => if_neg (by grind)) fun l hl => by simp [mem_range.1 hl]

def Lin (l : (ℕ → ℝ) → ℝ) : Prop := ∃ w : ℕ → ℝ, ∀ a, l a = ∑ p ∈ range z_M, a p * w p

theorem Lin.sum {l} (h : Lin l) (n : ℕ) (c : ℕ → ℝ) (v : ℕ → ℕ → ℝ) :
    l (fun p => ∑ i ∈ range n, c i * v i p) = ∑ i ∈ range n, c i * l (v i) := by
  obtain ⟨w, h⟩ := h; /-> w : ℕ → ℝ;  h : ∀ (a : ℕ → ℝ), l a = ∑ p ∈ range z_M, a p * w p -/ simp only [h, sum_assoc]

theorem Lin.add {l} (h : Lin l) (a b : ℕ → ℝ) : l (fun p => a p + b p) = l a + l b := by
  obtain ⟨w, h⟩ := h; simp only [h, add_mul, sum_add_distrib]

theorem Lin.sub {l} (h : Lin l) (a b : ℕ → ℝ) : l (fun p => a p - b p) = l a - l b := by
  obtain ⟨w, h⟩ := h; simp only [h, sub_mul, sum_sub_distrib]

theorem sgn_cases (s) : sgn s = 1 ∨ sgn s = -1 := by unfold sgn; split_ifs <;> simp

def pe_f (k a p : ℕ) : ℝ := si_E a p - ∑ i ∈ range pe_n, pe_F k a i * pe_C k i p

def pe_p (k a p : ℕ) : ℝ := si_E a p - ∑ i ∈ range pe_n, pe_D k a i * pe_C k i p

def pe_U (k s g i p : ℕ) : ℝ := ∑ a ∈ range si_m, pe_A1 k s g i a * pe_f k a p + ∑ a ∈ range si_m, pe_A2 k s g i a * si_E a p

theorem pe_x_low (k i) : pe_x k (si_m + i) = pe_C k i := by ext p; /-> p : ℕ  ⊢ pe_x k (si_m + i) p = pe_C k i p -/ simp [pe_x]

theorem fam_sum (k : ℕ) (v w : ℕ → ℝ) (l : (ℕ → ℝ) → ℝ) : ∑ q ∈ range pe_m, (if q < si_m then v q else -w (q - si_m)) * l (pe_x k q) =
    ∑ a ∈ range si_m, v a * l (si_E a) - ∑ i ∈ range pe_n, w i * l (pe_C k i) := by
  rw [pe_m, sum_range_add, sub_eq_add_neg]
  --> ⊢ ∑ x ∈ range si_m, (if x < si_m then v x else -w (x - si_m)) * l (pe_x k x) + ∑ x ∈ range pe_n, (if si_m + x < si_m then v (si_m + x) else -w (si_m + x - si_m)) * l (pe_x k (si_m + x)) = ∑ a ∈ range si_m, v a * l (si_E a) + -…
  refine congrArg₂ (· + ·) (sum_congr rfl fun a ha => ?_) (by simp [pe_x_low])
  --> a : ℕ;  ha : a ∈ range si_m
  --> ⊢ (if a < si_m then v a else -w (a - si_m)) * l (pe_x k a) = v a * l (si_E a)
  unfold pe_x; /-> ⊢ (… * l fun p => if a < si_m then si_E a p else pe_C k (a - si_m) p) = v a * l (si_E a) -/ simp only [mem_range.1 ha, if_true]

theorem Lin.f {l} (h : Lin l) (k a) : l (pe_f k a) = l (si_E a) - ∑ i ∈ range pe_n, pe_F k a i * l (pe_C k i) :=
  (h.sub _ _).trans (congrArg _ (h.sum _ _ _))

theorem Lin.Sf {l} (h : Lin l) (k) {a} (ha : a < si_m) : ∑ q ∈ range pe_m, pe_Sf k a q * l (pe_x k q) = l (pe_f k a) :=
  (fam_sum k (fun q => if q = a then 1 else 0) (pe_F k a) l).trans (by simp [h.f, ha])

theorem Lin.Sp {l} (h : Lin l) (k) {a} (ha : a < si_m) : ∑ q ∈ range pe_m, pe_Sp k q a * l (pe_x k q) = l (pe_p k a) :=
  (fam_sum k (fun q => if q = a then 1 else 0) (pe_D k a) l).trans (Eq.trans (by simp [ha]) ((h.sub _ _).trans (congrArg _ (h.sum _ _ _))).symm)

theorem Lin.U {l} (h : Lin l) (k s g i) : ∑ q ∈ range pe_m, pe_V k s g i q * l (pe_x k q) = l (pe_U k s g i) := by
  refine (fam_sum k (fun q => pe_A1 k s g i q + pe_A2 k s g i q) (fun j => ∑ a ∈ range si_m, pe_A1 k s g i a * pe_F k a j) l).trans ?_
  --> ⊢ ∑ a ∈ range si_m, (pe_A1 k s g i a + pe_A2 k s g i a) * l (si_E a) - ∑ i_1 ∈ range pe_n, (∑ a ∈ range si_m, pe_A1 k s g i a * pe_F k a i_1) * l (pe_C k i_1) = l (pe_U k s g i)
  unfold pe_U
  --> ⊢ … = l fun p => ∑ a ∈ range si_m, pe_A1 k s g i a * pe_f k a p + ∑ a ∈ range si_m, pe_A2 k s g i a * si_E a p
  rw [h.add, h.sum, h.sum, sum_assoc]
  --> ⊢ … - ∑ i_1 ∈ range si_m, pe_A1 k s g i i_1 * ∑ j ∈ range pe_n, pe_F k i_1 j * l (pe_C k j) = ∑ i_1 ∈ range si_m, pe_A1 k s g i i_1 * l (pe_f k i_1) + ∑ i_1 ∈ range si_m, pe_A2 k s g i i_1 * l (si_E i_1)
  simp only [h.f, add_mul, mul_sub, sum_add_distrib, sum_sub_distrib]; /-> ⊢ ∑ x ∈ range si_m, pe_A1 k s g i x * l (si_E x) + ∑ x ∈ range si_m, pe_A2 k s g i x * l (si_E x) - … = ∑ x ∈ range si_m, pe_A1 k s g i x * l (si_E x) - ∑ x ∈ range si_m, pe_A1 k s g i x * ∑ i ∈ range pe_n, pe_F k x i * l (pe_C k i) + ∑ x ∈ range si_m, pe_A2 k s g i x * l (si_E x) -/ ring

def peg (k s j : ℕ) (p : ℕ) : ℝ := ∑ t ∈ range (pe_d j), pe_L k s j t * pe_p k (pa_b (pe_s j + t)) p

/-- The one-electron operator, given the value `y f g` of `|f⟩⟨g|`. -/
def peQ (k : ℕ) (y : (Space → ℝ) → (Space → ℝ) → ℝ) : ℝ := ∑ s ∈ range 2, (∑ g ∈ range (pe_r s), (2 - sgn s) *
  ∑ i ∈ range pe_n, ∑ j ∈ range pe_n, (pe_UU k s g i j * y (comb (pe_C k i)) (comb (pe_C k j)) +
    pe_CC k i j * y (comb (pe_U k s g i)) (comb (pe_U k s g j)) + 2 * sgn s * pe_UC k s g j i * y (comb (pe_U k s g i)) (comb (pe_C k j))) -
  ∑ j ∈ range pa_n, (5 - sgn s) / 4 * pe_ff k (pa_a j) * y (comb (peg k s j)) (comb (peg k s j)))

variable (Z : Zs.Facts) (K : Ker.Facts) (B : Baz.Facts) (F : Pr.Facts) {k : ℕ} {ψ : Config 34 → ℝ}
include Z

theorem ov_comb (a b) : ov (comb a) (comb b) = ∑ q ∈ range z_M, (∑ p ∈ range z_M, z_S q p * a p) * b q := by
  rw [ov_comm, ov, comb_int Z (trial_comb Z a).weight]
  --> ⊢ ∑ p ∈ range z_M, b p * ∫ (x : Space), zg p x * comb a x = …
  exact sum_congr rfl fun q hq => by rw [zg_comb Z ((mem_range.1 hq).trans_le Z.1.2.1), mul_comm]

theorem ov_perp {u c} (hu : Perp c u) (a) : ov (comb a) (fun x => comb c x + u x) = ∑ q ∈ range z_M, (∑ p ∈ range z_M, a p * z_Y q p) * c q := by
  have := trial_comb Z; have := hu.1
  --> this✝ : ∀ (c : ℕ → ℝ), Trial (comb c);  this : Trial u
  simp only [ov, mul_add]
  --> ⊢ ∫ (y : Space), comb a y * comb c y + comb a y * u y = ∑ q ∈ range z_M, (∑ p ∈ range z_M, a p * z_Y q p) * c q
  rw [integral_add (by fun_prop) (by fun_prop), hu.comb Z, ← ov, ov_comm, ov_comb Z, sum_assoc _ _ a, ← sum_add_distrib]
  --> ⊢ ∑ x ∈ range z_M, ((∑ p ∈ range z_M, z_S x p * c p) * a x + a x * ∑ q ∈ range z_M, z_D x q * c q) = ∑ i ∈ range z_M, a i * ∑ j ∈ range z_M, z_Y j i * c j
  exact sum_congr rfl fun p _ => by simp only [z_Y, add_mul, sum_add_distrib]; /-> p : ℕ;  x✝ : p ∈ range z_M  ⊢ (∑ p_1 ∈ range z_M, z_S p p_1 * c p_1) * a p + a p * ∑ q ∈ range z_M, z_D p q * c q = a p * (∑ p_1 ∈ range z_M, z_S p p_1 * c p_1 + ∑ q ∈ range z_M, z_D p q * c q) -/ ring

theorem lin_ov {f} (hf : Weight f) : Lin fun a => ov (comb a) f := ⟨_, comb_int Z hf⟩

theorem lin_sv2 {u : Config 2 → ℝ} (hu : Test u) (s : ℝ) (b) : Lin fun a => sv2 s u (comb a) (comb b) := by
  refine ⟨fun p => sv2 s u (zg p) (comb b), fun a => ?_⟩
  --> a : ℕ → ℝ
  --> ⊢ (fun a => sv2 s u (comb a) (comb b)) a = ∑ p ∈ range z_M, a p * (fun p => sv2 s u (zg p) (comb b)) p
  have r := (trial_comb Z b).rapid
  --> r : Rapid (comb b)
  generalize comb b = g at r
  --> g : Space → ℝ;  r : Rapid g
  --> ⊢ (fun a => sv2 s u (comb a) g) a = ∑ p ∈ range z_M, a p * (fun p => sv2 s u (zg p) g) p
  have h1 := HI.sum fun p hp => HI.mul ⟨(((btrial Z hp).rapid.pair r).mul_slow hu.slow).integrable, rfl⟩ (a p)
  --> h1 : HI (fun y => ∑ a_1 ∈ range z_M, a a_1 * (zg a_1 (y 0) * g (y 1) * u y)) (∑ a_1 ∈ range z_M, a a_1 * ∫ (y : Config 2), zg a_1 (y 0) * g (y 1) * u y)
  have h2 := HI.sum fun p hp => HI.mul ⟨((r.pair (btrial Z hp).rapid).mul_slow hu.slow).integrable, rfl⟩ (a p)
  --> h2 : HI (fun y => ∑ a_1 ∈ range z_M, a a_1 * (g (y 0) * zg a_1 (y 1) * u y)) (∑ a_1 ∈ range z_M, a a_1 * ∫ (y : Config 2), g (y 0) * zg a_1 (y 1) * u y)
  simp only [sv2, ov2, mul_add, sum_add_distrib, mul_left_comm _ s, ← mul_sum, ← h1.2, ← h2.2]
  --> ⊢ (∫ (y : Config 2), comb a (y 0) * g (y 1) * u y) + s * ∫ (y : Config 2), g (y 0) * comb a (y 1) * u y = (∫ (y : Config 2), ∑ a_1 ∈ range z_M, a a_1 * (zg a_1 (y 0) * g (y 1) * u y)) + s * ∫ (y : Config 2), ∑ a_1 ∈ range z_M, a a_1 * (g (y 0) * zg a_1 (y 1) * u y)
  simp only [comb, sum_mul, mul_sum, mul_assoc, mul_left_comm (g _)]

theorem lift_peQ (hψ : Test ψ) (hP : Pauli 17 ψ) (k) : Lift ψ (fun u => peQ k fun f g => ov f u * ov g u) (peQ k (gam ψ)) :=
  have o (a b) := lift_ov hψ hP (trial_comb Z a).rapid (trial_comb Z b).rapid
  .sum _ fun _ => (Lift.sum _ fun _ => .mul _ (.sum _ fun _ => .sum _ fun _ =>
    (((o _ _).mul _).add ((o _ _).mul _)).add ((o _ _).mul _))).sub (.sum _ fun _ => (o _ _).mul _)

include B F

omit Z F in
theorem sparse (k a) (w : ℕ → ℝ) : (if a < si_m then ∑ i ∈ range (si_n a), si_c a i * w (si_p a i) else ∑ p ∈ range z_M, pe_C k (a - si_m) p * w p) =
    ∑ p ∈ range z_M, pe_x k a p * w p := by
  unfold pe_x; split_ifs with h
  --> h : a < si_m  ⊢ ∑ i ∈ range (si_n a), si_c a i * w (si_p a i) = ∑ x ∈ range z_M, si_E a x * w x
  exacts [(push (B.1 a h) _ _).symm, rfl]

theorem pe_SS_eq (k b a) : pe_SS k b a = ov (comb (pe_x k a)) (comb (pe_x k b)) := by
  rw [pe_SS, sparse B, ov_comm, ov_comb Z]
  --> ⊢ ∑ p ∈ range z_M, pe_x k a p * pe_xS k b p = ∑ q ∈ range z_M, (∑ p ∈ range z_M, z_S q p * pe_x k b p) * pe_x k a q
  exact sum_congr rfl fun q _ => by rw [pe_xS, sparse B]; /-> q : ℕ;  x✝ : q ∈ range z_M  ⊢ pe_x k a q * ∑ p ∈ range z_M, pe_x k b p * z_S q p = (∑ p ∈ range z_M, z_S q p * pe_x k b p) * pe_x k a q -/ simp only [mul_comm]

theorem peQ_eq {u c} (hu : Perp c u) (k) :
    peQ k (fun f g => ov f (fun x => comb c x + u x) * ov g fun x => comb c x + u x) = quad z_M (pe_H2 k) c := by
  have L := lin_ov Z ((trial_comb Z c).add hu.1).weight
  --> L : Lin fun a => ov (comb a) fun x => comb c x + u x
  have ey (a) : ∑ q ∈ range z_M, pe_xY k q a * c q = ov (comb (pe_x k a)) fun x => comb c x + u x := by
    simp only [ov_perp Z hu, pe_xY, sparse B]
  generalize (fun x => comb c x + u x) = v at L ey
  --> v : Space → ℝ;  L : Lin fun a => ov (comb a) v
  --> ey : ∀ (a : ℕ), ∑ q ∈ range z_M, pe_xY k q a * c q = ov (comb (pe_x k a)) v
  --> ⊢ (peQ k fun f g => ov f v * ov g v) = quad z_M (pe_H2 k) c
  trans quad pe_m (pe_H k) fun a => ov (comb (pe_x k a)) v
  swap
  --> ⊢ (quad pe_m (pe_H k) fun a => ov (comb (pe_x k a)) v) = quad z_M (pe_H2 k) c
  · unfold pe_H2; simp only [quad_sum, quad_outer, pe_HY, sum_assoc, ey]; /-> ⊢ … = ∑ x ∈ range pe_m, ov (comb (pe_x k x)) v * ∑ x_1 ∈ range pe_m, pe_H k x x_1 * ov (comb (pe_x k x_1)) v -/ simp only [quad, mul_sum, mul_assoc]
  --> ⊢ (peQ k fun f g => ov f v * ov g v) = quad pe_m (pe_H k) fun a => ov (comb (pe_x k a)) v
  have eU (s g i) := L.U k s g i
  --> eU : ∀ (s g i : ℕ), ∑ q ∈ range pe_m, pe_V k s g i q * ov (comb (pe_x k q)) v = ov (comb (pe_U k s g i)) v
  have eC {i} (hi : i ∈ range pe_n) : ∑ q ∈ range pe_m, pe_SC k q i * ov (comb (pe_x k q)) v = ov (comb (pe_C k i)) v := by
    simp [pe_SC, pe_m, mem_range.1 hi, pe_x_low]
  have ep {a} (ha : a ∈ range si_m) := L.Sp k (mem_range.1 ha)
  --> ep : ∀ {a : ℕ}, a ∈ range si_m → ∑ q ∈ range pe_m, pe_Sp k q a * ov (comb (pe_x k q)) v = ov (comb (pe_p k a)) v
  have eg (s j) : ∑ t ∈ range (pe_d j), pe_L k s j t * ov (comb (pe_p k (pa_b (pe_s j + t)))) v = ov (comb (peg k s j)) v :=
    (L.sum _ _ _).symm
  have eG (s) {j} (hj : j ∈ range pa_n) : ∑ q ∈ range pe_m, pe_Sg k q s j * ov (comb (pe_x k q)) v = ov (comb (peg k s j)) v := by
    simp only [pe_Sg, sum_assoc, ← eg]
    --> ⊢ ∑ i ∈ range (pe_d j), pe_L k s j i * ∑ j_1 ∈ range pe_m, pe_Sp k j_1 (pa_b (pe_s j + i)) * ov (comb (pe_x k j_1)) v = ∑ t ∈ range (pe_d j), pe_L k s j t * ov (comb (pe_p k (pa_b (pe_s j + t)))) v
    exact sum_congr rfl fun t ht => congrArg _ (L.Sp k (B.2.1 _ (F.1 j (mem_range.1 hj) t (mem_range.1 ht)).1).2.1)
  unfold pe_H
  --> ⊢ (peQ k fun f g => ov f v * ov g v) = quad pe_m (fun p q => ∑ s ∈ range 2, ((2 - sgn s) * (∑ i ∈ range pe_n, pe_SC k p i * pe_NC k q s i + ∑ g ∈ range (pe_r s), ∑ i ∈ range pe_n, pe_SU k p s g i * pe_NU k q s g i) - ∑ b ∈ range si_m, pe_Sp k p b * pe_Np k q s b)) fun a => ov (comb (pe_x k a)) v
  simp +contextual only [peQ, quad_sum, quad_sub, quad_mul, quad_add, quad_outer, pe_NC, pe_NU, pe_Np, pe_SU, add_mul,
    sum_add_distrib, sum_assoc, eU, eC, ep, eG]
  refine sum_congr rfl fun s _ => ?_
  --> s : ℕ;  x✝ : s ∈ range 2  ⊢ (long)
  refine congrArg₂ (· - ·) ?_ ?_
  · rw [← mul_sum]; refine congrArg _ ?_
    simp only [mul_add, sum_add_distrib, add_assoc, mul_sum, sum_mul]
    refine congrArg₂ (· + ·) (Eq.trans ?_ sum_comm_cycle.symm) (congrArg₂ (· + ·) ?_ ?_) <;>
      exact sum_congr rfl fun _ _ => sum_congr rfl fun _ _ => sum_congr rfl fun _ _ => by ring
  --> ⊢ ∑ x ∈ range pa_n, (5 - sgn s) / 4 * pe_ff k (pa_a x) * (ov (comb (peg k s x)) v * ov (comb (peg k s x)) v) = ∑ x ∈ range si_m, ov (comb (pe_p k x)) v * ∑ x_1 ∈ range pa_n, pe_Lb k s x x_1 * ov (comb (peg k s x_1)) v
  · simp only [mul_sum]; rw [sum_comm]
    --> ⊢ … = ∑ y ∈ range pa_n, ∑ x ∈ range si_m, ov (comb (pe_p k x)) v * (pe_Lb k s x y * ov (comb (peg k s y)) v)
    refine sum_congr rfl fun j hj => ?_
    --> j : ℕ;  hj : j ∈ range pa_n
    --> ⊢ (5 - sgn s) / 4 * pe_ff k (pa_a j) * (ov (comb (peg k s j)) v * ov (comb (peg k s j)) v) = ∑ x ∈ range si_m, ov (comb (pe_p k x)) v * (pe_Lb k s x j * ov (comb (peg k s j)) v)
    have := push (fun t ht => (B.2.1 _ (F.1 j (mem_range.1 hj) t ht).1).2.1) (pe_L k s j) fun b => ov (comb (pe_p k b)) v
    --> this : ∑ b ∈ range si_m, (∑ t ∈ range (pe_d j), if pa_b (pe_s j + t) = b then pe_L k s j t else 0) * ov (comb (pe_p k b)) v = ∑ t ∈ range (pe_d j), pe_L k s j t * ov (comb (pe_p k (pa_b (pe_s j + t)))) v
    rw [eg] at this
    --> this : … = ov (comb (peg k s j)) v
    nth_rw 1 [← this]
    --> ⊢ (5 - sgn s) / 4 * pe_ff k (pa_a j) * ((∑ b ∈ range si_m, (∑ t ∈ range (pe_d j), if pa_b (pe_s j + t) = b then pe_L k s j t else 0) * ov (comb (pe_p k b)) v) * ov (comb (peg k s j)) v) = …
    rw [sum_mul, mul_sum]
    --> ⊢ ∑ i ∈ range si_m, (5 - sgn s) / 4 * pe_ff k (pa_a j) * ((∑ t ∈ range (pe_d j), if pa_b (pe_s j + t) = i then pe_L k s j t else 0) * ov (comb (pe_p k i)) v * ov (comb (peg k s j)) v) = …
    exact sum_congr rfl fun b _ => by rw [pe_Lb]; /-> b : ℕ;  x✝ : b ∈ range si_m  ⊢ (5 - sgn s) / 4 * pe_ff k (pa_a j) * ((∑ t ∈ range (pe_d j), if pa_b (pe_s j + t) = b then pe_L k s j t else 0) * ov (comb (pe_p k b)) v * ov (comb (peg k s j)) v) = ov (comb (pe_p k b)) v * (((5 - sgn s) / 4 * pe_ff k (pa_a j) * ∑ t ∈ range (pe_d j), if pa_b (pe_s j + t) = b then pe_L k s j t else 0) * ov (comb (peg k s j)) v) -/ ring

theorem pe_id {u : Config 2 → ℝ} (hu : Test u) (k s g) :
    ∑ i ∈ range pe_n, sv2 (sgn s) u (comb (pe_U k s g i)) (comb (pe_C k i)) =
      ∑ l ∈ range pa_n, pe_T k s g l * sv2 (sgn s) u (comb (si_E (pa_a l))) (comb (si_E (pa_b l))) -
      ∑ j ∈ range pa_n, pe_al k s g j * sv2 (sgn s) u (comb (pe_f k (pa_a j))) (comb (peg k s j)) := by
  have L := lin_sv2 Z hu (sgn s)
  --> L : ∀ (b : ℕ → ℝ), Lin fun a => sv2 (sgn s) u (comb a) (comb b)
  have sw (a b) : sv2 (sgn s) u (comb a) (comb b) = sgn s * sv2 (sgn s) u (comb b) (comb a) := by
    rcases sgn_cases s with h | h <;> simp only [sv2, h] <;> ring
  obtain ⟨b, hb⟩ : ∃ b : (ℕ → ℝ) → (ℕ → ℝ) → ℝ, ∀ x y, sv2 (sgn s) u (comb x) (comb y) = b x y := ⟨_, fun _ _ => rfl⟩
  simp only [hb] at L sw ⊢
  --> L : ∀ (b_1 : ℕ → ℝ), Lin fun a => b a b_1;  sw : ∀ (a b_1 : ℕ → ℝ), b a b_1 = sgn s * b b_1 a
  --> ⊢ ∑ x ∈ range pe_n, b (pe_U k s g x) (pe_C k x) = ∑ x ∈ range pa_n, pe_T k s g x * b (si_E (pa_a x)) (si_E (pa_b x)) - ∑ x ∈ range pa_n, pe_al k s g x * b (pe_f k (pa_a x)) (peg k s x)
  have R (x) : Lin (b x) := by
    obtain ⟨w, h⟩ := L x
    --> w : ℕ → ℝ;  h : ∀ (a : ℕ → ℝ), (fun a => b a x) a = ∑ p ∈ range z_M, a p * w p
    exact ⟨fun p => sgn s * w p, fun a => by rw [sw]; /-> a : ℕ → ℝ  ⊢ sgn s * b a x = ∑ p ∈ range z_M, a p * (fun p => sgn s * w p) p -/ simp only [h, mul_sum, mul_left_comm]⟩
  have e1 : ∑ j ∈ range pa_n, pe_al k s g j * b (pe_f k (pa_a j)) (peg k s j) =
      ∑ l ∈ range pa_n, pe_T k s g l * b (pe_f k (pa_a l)) (pe_p k (pa_b l)) := by
    simp only [pe_T, sum_mul]; rw [sum_comm]
    --> ⊢ … = ∑ y ∈ range pa_n, ∑ x ∈ range pa_n, (if pa_a x = pa_a y then ∑ t ∈ range (pe_d y), if pe_s y + t = x then pe_al k s g y * pe_L k s y t else 0 else 0) * b (pe_f k (pa_a x)) (pe_p k (pa_b x))
    refine sum_congr rfl fun j hj => ?_
    --> j : ℕ;  hj : j ∈ range pa_n
    --> ⊢ … = ∑ x ∈ range pa_n, (if pa_a x = pa_a j then ∑ t ∈ range (pe_d j), if pe_s j + t = x then pe_al k s g j * pe_L k s j t else 0 else 0) * …
    have h := F.1 j (mem_range.1 hj)
    --> h : ∀ t < pe_d j, pe_s j + t < pa_n ∧ pa_a (pe_s j + t) = pa_a j
    have this (l) (w : ℕ → ℝ) : (if pa_a l = pa_a j then ∑ t ∈ range (pe_d j), if pe_s j + t = l then w t else 0 else 0) =
        ∑ t ∈ range (pe_d j), if pe_s j + t = l then w t else 0 :=
      ite_eq_left_iff.2 fun c => (sum_eq_zero fun t ht => if_neg fun e => c (by rw [← e, (h t (mem_range.1 ht)).2])).symm
    simp only [this]
    --> ⊢ … = ∑ x ∈ range pa_n, (∑ t ∈ range (pe_d j), …) * …
    unfold peg
    --> ⊢ (pe_al k s g j * b (pe_f k (pa_a j)) fun p => ∑ t ∈ range (pe_d j), pe_L k s j t * pe_p k (pa_b (pe_s j + t)) p) = …
    rw [push fun t ht => (h t ht).1, (R _).sum, mul_sum]
    --> ⊢ ∑ i ∈ range (pe_d j), pe_al k s g j * (pe_L k s j i * b (pe_f k (pa_a j)) (pe_p k (pa_b (pe_s j + i)))) = ∑ t ∈ range (pe_d j), pe_al k s g j * pe_L k s j t * b (pe_f k (pa_a (pe_s j + t))) (pe_p k (pa_b (pe_s j + t)))
    exact sum_congr rfl fun t ht => by rw [(h t (mem_range.1 ht)).2, mul_assoc]
  have e2 (i) : b (pe_U k s g i) (pe_C k i) = ∑ l ∈ range pa_n, (pe_T k s g l * pe_D k (pa_b l) i * b (pe_f k (pa_a l)) (pe_C k i) +
      sgn s * pe_T k s g l * pe_F k (pa_a l) i * b (si_E (pa_b l)) (pe_C k i)) := by
    have a1 (a) : pe_A1 k s g i a = _ := chunks pa_n a pa_a fun l => pe_T k s g l * pe_D k (pa_b l) i
    --> a1 : ∀ (a : ℕ), pe_A1 k s g i a = ∑ l ∈ range pa_n, if pa_a l = a then pe_T k s g l * pe_D k (pa_b l) i else 0
    have a2 (a) : pe_A2 k s g i a = _ := chunks pa_n a pa_b fun l => sgn s * pe_T k s g l * pe_F k (pa_a l) i
    --> a2 : ∀ (a : ℕ), pe_A2 k s g i a = ∑ l ∈ range pa_n, if pa_b l = a then sgn s * pe_T k s g l * pe_F k (pa_a l) i else 0
    refine ((L _).add _ _).trans ?_
    --> ⊢ b (fun p => ∑ a ∈ range si_m, pe_A1 k s g i a * pe_f k a p) (pe_C k i) + b (fun p => ∑ a ∈ range si_m, pe_A2 k s g i a * si_E a p) (pe_C k i) = …
    rw [sum_add_distrib]; congr 1 <;> refine ((L _).sum _ _ _).trans ?_
    --> ⊢ ∑ i_1 ∈ range si_m, pe_A1 k s g i i_1 * b (pe_f k i_1) (pe_C k i) = ∑ x ∈ range pa_n, pe_T k s g x * pe_D k (pa_b x) i * b (pe_f k (pa_a x)) (pe_C k i)
    · simp only [a1]; /-> ⊢ ∑ x ∈ range si_m, (∑ l ∈ range pa_n, if pa_a l = x then pe_T k s g l * pe_D k (pa_b l) i else 0) * b (pe_f k x) (pe_C k i) = … -/ exact push (fun l hl => (B.2.1 l hl).1) _ _
    --> ⊢ ∑ i_1 ∈ range si_m, pe_A2 k s g i i_1 * b (si_E i_1) (pe_C k i) = ∑ x ∈ range pa_n, sgn s * pe_T k s g x * pe_F k (pa_a x) i * b (si_E (pa_b x)) (pe_C k i)
    · simp only [a2]; /-> ⊢ ∑ x ∈ range si_m, (∑ l ∈ range pa_n, if pa_b l = x then sgn s * pe_T k s g l * pe_F k (pa_a l) i else 0) * b (si_E x) (pe_C k i) = … -/ exact push (fun l hl => (B.2.1 l hl).2.1) _ _
  simp only [e1, e2]
  --> ⊢ ∑ x ∈ range pe_n, ∑ l ∈ range pa_n, (pe_T k s g l * pe_D k (pa_b l) x * b (pe_f k (pa_a l)) (pe_C k x) + sgn s * pe_T k s g l * pe_F k (pa_a l) x * b (si_E (pa_b l)) (pe_C k x)) = … - ∑ l ∈ range pa_n, pe_T k s g l * b (pe_f k (pa_a l)) (pe_p k (pa_b l))
  rw [sum_comm, ← sum_sub_distrib]
  --> ⊢ ∑ y ∈ range pa_n, ∑ x ∈ range pe_n, (pe_T k s g y * pe_D k (pa_b y) x * b (pe_f k (pa_a y)) (pe_C k x) + sgn s * pe_T k s g y * pe_F k (pa_a y) x * b (si_E (pa_b y)) (pe_C k x)) = ∑ x ∈ range pa_n, (… - pe_T k s g x * b (pe_f k (pa_a x)) (pe_p k (pa_b x)))
  refine sum_congr rfl fun l _ => ?_
  --> l : ℕ;  x✝ : l ∈ range pa_n
  --> ⊢ ∑ x ∈ range pe_n, (pe_T k s g l * pe_D k (pa_b l) x * b (pe_f k (pa_a l)) (pe_C k x) + sgn s * pe_T k s g l * pe_F k (pa_a l) x * b (si_E (pa_b l)) (pe_C k x)) = pe_T k s g l * b (si_E (pa_a l)) (si_E (pa_b l)) - pe_T k s g l * b (pe_f k (pa_a l)) (pe_p k (pa_b l))
  have p (x a) : b x (pe_p k a) = b x (si_E a) - ∑ i ∈ range pe_n, pe_D k a i * b x (pe_C k i) :=
    ((R x).sub _ _).trans (congrArg _ ((R x).sum _ _ _))
  have f (x a) : b (pe_f k a) x = b (si_E a) x - ∑ i ∈ range pe_n, pe_F k a i * b (pe_C k i) x :=
    ((L x).sub _ _).trans (congrArg _ ((L x).sum _ _ _))
  rw [p, f (si_E _), ← mul_sub, sub_sub, sub_sub_cancel, ← sum_add_distrib, mul_sum]
  --> ⊢ … = ∑ i ∈ range pe_n, pe_T k s g l * (pe_F k (pa_a l) i * b (pe_C k i) (si_E (pa_b l)) + pe_D k (pa_b l) i * b (pe_f k (pa_a l)) (pe_C k i))
  exact sum_congr rfl fun i _ => by rw [sw (pe_C k i)]; /-> i : ℕ;  x✝ : i ∈ range pe_n  ⊢ pe_T k s g l * pe_D k (pa_b l) i * b (pe_f k (pa_a l)) (pe_C k i) + sgn s * pe_T k s g l * pe_F k (pa_a l) i * b (si_E (pa_b l)) (pe_C k i) = pe_T k s g l * (pe_F k (pa_a l) i * (sgn s * b (si_E (pa_b l)) (pe_C k i)) + …) -/ ring

include K

theorem pe_two (hk : k < tl_n) {u : Config 2 → ℝ} (hu : Test u) :
    ∑ s ∈ range 2, ∑ g ∈ range (pe_r s), (∑ i ∈ range pe_n, sv2 (sgn s) u (comb (pe_U k s g i)) (comb (pe_C k i))) ^ 2 ≤
      (∫ y, wsr (y 0) (y 1) * u y ^ 2) + ∑ s ∈ range 2, 1 / 2 * ∑ j ∈ range pa_n, sv2 (sgn s) u (comb (pe_f k (pa_a j))) (comb (peg k s j)) ^ 2 := by
  have I := pe_id Z B F hu k
  --> I : ∀ (s g : ℕ), ∑ i ∈ range pe_n, sv2 (sgn s) u (comb (pe_U k s g i)) (comb (pe_C k i)) = ∑ l ∈ range pa_n, pe_T k s g l * sv2 (sgn s) u (comb (si_E (pa_a l))) (comb (si_E (pa_b l))) - ∑ j ∈ range pa_n, pe_al k s g j * sv2 (sgn s) u (comb (pe_f k (pa_a j))) (comb (peg k s j))
  obtain ⟨t, ht⟩ : ∃ t : ℕ → ℕ → ℝ, ∀ s g, ∑ i ∈ range pe_n, sv2 (sgn s) u (comb (pe_U k s g i)) (comb (pe_C k i)) = t s g := ⟨_, fun _ _ => rfl⟩
  obtain ⟨z, hz⟩ : ∃ z : ℕ → ℕ → ℝ, ∀ s j, sv2 (sgn s) u (comb (pe_f k (pa_a j))) (comb (peg k s j)) = z s j := ⟨_, fun _ _ => rfl⟩
  simp only [ht, hz] at I ⊢
  --> I : ∀ (s g : ℕ), t s g = … - ∑ x ∈ range pa_n, pe_al k s g x * z s x
  --> ⊢ ∑ x ∈ range 2, ∑ x_1 ∈ range (pe_r x), t x x_1 ^ 2 ≤ … + ∑ x ∈ range 2, 1 / 2 * ∑ x_1 ∈ range pa_n, z x x_1 ^ 2
  grw [← bazley Z B K hu fun s l => ∑ g ∈ range (pe_r s), t s g * pe_T k s g l]
  --> ⊢ … ≤ ∑ s ∈ range 2, (2 * ∑ k_1 ∈ range pa_n, (∑ g ∈ range (pe_r s), t s g * pe_T k s g k_1) * sv2 (sgn s) u (comb (si_E (pa_a k_1))) (comb (si_E (pa_b k_1))) - 2 * quad pa_n (pa_R s) fun l => ∑ g ∈ range (pe_r s), t s g * pe_T k s g l) + …
  rw [← sum_add_distrib]
  --> ⊢ … ≤ ∑ x ∈ range 2, ((2 * ∑ k_1 ∈ range pa_n, (∑ g ∈ range (pe_r x), t x g * pe_T k x g k_1) * sv2 (sgn x) u (comb (si_E (pa_a k_1))) (comb (si_E (pa_b k_1))) - 2 * quad pa_n (pa_R x) fun l => ∑ g ∈ range (pe_r x), t x g * pe_T k x g l) + …)
  refine sum_le_sum fun s hs => ?_
  --> s : ℕ;  hs : s ∈ range 2
  --> ⊢ ∑ x ∈ range (pe_r s), t s x ^ 2 ≤ (2 * ∑ k_1 ∈ range pa_n, (∑ g ∈ range (pe_r s), t s g * pe_T k s g k_1) * sv2 (sgn s) u (comb (si_E (pa_a k_1))) (comb (si_E (pa_b k_1))) - 2 * quad pa_n (pa_R s) fun l => ∑ g ∈ range (pe_r s), t s g * pe_T k s g l) + 1 / 2 * ∑ x ∈ range pa_n, z s x ^ 2
  have h := quad_le (F.2.1 k hk s (mem_range.1 hs)) (t s)
  --> h : quad (pe_r s) (fun i j => ∑ j_1 ∈ range pa_n, (pe_T k s i j_1 * pe_RT k s j j_1 + pe_al k s i j_1 * pe_al k s j j_1)) (t s) ≤ quad (pe_r s) (fun i j => if i = j then 0.5 else 0) (t s)
  rw [quad_diagonal (fun _ => 0.5)] at h
  --> h : … ≤ ∑ i ∈ range (pe_r s), 0.5 * t s i ^ 2
  simp only [quad_sum, quad_add, quad_outer, pe_RT, sum_assoc, sum_add_distrib] at h
  --> h : ∑ x ∈ range pa_n, (∑ i ∈ range (pe_r s), pe_T k s i x * t s i) * ∑ i ∈ range pa_n, pa_R s x i * ∑ j ∈ range (pe_r s), pe_T k s j i * t s j + ∑ x ∈ range pa_n, (∑ i ∈ range (pe_r s), pe_al k s i x * t s i) * ∑ i ∈ range (pe_r s), pe_al k s i x * t s i ≤ …
  simp only [mul_comm _ (t s _), ← mul_sum] at h
  --> h : ∑ x ∈ range pa_n, (∑ x_1 ∈ range (pe_r s), t s x_1 * pe_T k s x_1 x) * ∑ x_1 ∈ range pa_n, pa_R s x x_1 * ∑ x ∈ range (pe_r s), t s x * pe_T k s x x_1 + ∑ x ∈ range pa_n, (∑ x_1 ∈ range (pe_r s), t s x_1 * pe_al k s x_1 x) * ∑ x_1 ∈ range (pe_r s), t s x_1 * pe_al k s x_1 x ≤ 0.5 * ∑ i ∈ range (pe_r s), t s i ^ 2
  have e : ∑ g ∈ range (pe_r s), t s g ^ 2 = _ := sum_congr rfl fun g _ => (sq _).trans (congrArg _ (I s g))
  --> e : ∑ g ∈ range (pe_r s), t s g ^ 2 = ∑ g ∈ range (pe_r s), t s g * (∑ l ∈ range pa_n, pe_T k s g l * sv2 (sgn s) u (comb (si_E (pa_a l))) (comb (si_E (pa_b l))) - ∑ x ∈ range pa_n, pe_al k s g x * z s x)
  simp only [mul_sub, sum_sub_distrib, ← sum_assoc] at e
  --> e : ∑ g ∈ range (pe_r s), t s g ^ 2 = ∑ j ∈ range pa_n, (∑ i ∈ range (pe_r s), t s i * pe_T k s i j) * sv2 (sgn s) u (comb (si_E (pa_a j))) (comb (si_E (pa_b j))) - ∑ j ∈ range pa_n, (∑ i ∈ range (pe_r s), t s i * pe_al k s i j) * z s j
  have c := sum_le_sum (s := range pa_n) fun j _ => show 2 * ((∑ g ∈ range (pe_r s), t s g * pe_al k s g j) * -z s j) ≤
    2 * ((∑ g ∈ range (pe_r s), t s g * pe_al k s g j) * ∑ g ∈ range (pe_r s), t s g * pe_al k s g j) + 1 / 2 * z s j ^ 2 by
      nlinarith [sq_nonneg (2 * (∑ g ∈ range (pe_r s), t s g * pe_al k s g j) + z s j)]
  --> c : ∑ i ∈ range pa_n, 2 * ((∑ g ∈ range (pe_r s), t s g * pe_al k s g i) * -z s i) ≤ ∑ i ∈ range pa_n, (2 * ((∑ g ∈ range (pe_r s), t s g * pe_al k s g i) * ∑ g ∈ range (pe_r s), t s g * pe_al k s g i) + 1 / 2 * z s i ^ 2)
  simp only [mul_neg, sum_neg_distrib, sum_add_distrib, ← mul_sum] at c
  --> c : -(2 * ∑ i ∈ range pa_n, … * z s i) ≤ 2 * ∑ i ∈ range pa_n, … * … + 1 / 2 * ∑ i ∈ range pa_n, z s i ^ 2
  simp only [quad, mul_assoc _ (pa_R _ _ _), ← mul_sum]
  --> ⊢ ∑ x ∈ range (pe_r s), t s x ^ 2 ≤ … - 2 * ∑ x ∈ range pa_n, (∑ g ∈ range (pe_r s), t s g * pe_T k s g x) * ∑ i ∈ range pa_n, pa_R s x i * ∑ g ∈ range (pe_r s), t s g * pe_T k s g i + 1 / 2 * ∑ x ∈ range pa_n, z s x ^ 2
  linarith

theorem pe_many (hk : k < tl_n) (hψ : Test ψ) (hP : Pauli 17 ψ) :
    peQ k (gam ψ) - pe_E k * ∫ x, ψ x ^ 2 ≤ ∫ x, (∑ i, ∑ j ∈ Iio i, wsr (x i) (x j)) * ψ x ^ 2 := by
  have r (a) := (trial_comb Z a).rapid
  --> r : ∀ (a : ℕ → ℝ), Rapid (comb a)
  have o (s a b c d) := lift_sv2 s hψ hP (r a) (r b) (r c) (r d)
  --> o : ∀ (s : ℝ) (a b c d : ℕ → ℝ), Lift2 ψ (fun u => sv2 s u (comb a) (comb b) * sv2 s u (comb c) (comb d)) (SGam s (Gam ψ) (comb a) (comb b) (comb c) (comb d))
  have h := (Lift2.sum 2 fun s => .sum (pe_r s) fun g => .sum pe_n fun i => .sum pe_n fun j =>
    o (sgn s) (pe_U k s g i) (pe_C k i) (pe_U k s g j) (pe_C k j)).le hψ
    ((lift_w hψ (fun y z => by simp only [wsr, G_symm _ y]) (slow_wsr K)).add (.sum 2 fun s => .mul (1 / 2) (.sum pa_n fun j =>
      o (sgn s) (pe_f k (pa_a j)) (peg k s j) (pe_f k (pa_a j)) (peg k s j))))
    fun u hu => by simpa only [sq, sum_mul_sum] using pe_two Z K B F hk hu
  have q := sum_le_sum (s := range 2) fun s _ => sum_le_sum (s := range (pe_r s)) fun g _ =>
    Q_cond (sgn_cases s) hψ hP pe_n (fun i => r (pe_U k s g i)) fun i => r (pe_C k i)
  have L (b) := lin_ov Z (trial_comb Z b).weight
  --> L : ∀ (b : ℕ → ℝ), Lin fun a => ov (comb a) (comb b)
  have ef {a} (ha : a < si_m) : pe_ff k a = ov (comb (pe_f k a)) (comb (pe_f k a)) := by
    simp only [pe_ff, pe_SS_eq Z B F, (L _).Sf k ha]; /-> ⊢ ∑ x ∈ range pe_m, pe_Sf k a x * ov (comb (pe_f k a)) (comb (pe_x k x)) = … -/ simp only [ov_comm (comb (pe_f k a)) (comb (pe_x k _)), (L _).Sf k ha]
  have ev (s g i q) : pe_SV k s g i q = ov (comb (pe_x k q)) (comb (pe_U k s g i)) := by
    simp only [pe_SV, pe_SS_eq Z B F, (L _).U]; /-> ⊢ ov (comb (pe_U k s g i)) (comb (pe_x k q)) = ov (comb (pe_x k q)) (comb (pe_U k s g i)) -/ exact ov_comm _ _
  have g := sum_le_sum (s := range 2) fun s _ => sum_le_sum (s := range pa_n) fun j hj =>
    (G_cond (ψ := ψ) (g := comb (peg k s j)) (sgn_cases s) (r (pe_f k (pa_a j)))).trans_eq
      (show _ = 4 * ((5 - sgn s) / 4 * pe_ff k (pa_a j) * gam ψ (comb (peg k s j)) (comb (peg k s j))) by rw [ef (B.2.1 j (mem_range.1 hj)).1]; /-> ⊢ … = 4 * ((5 - sgn s) / 4 * ov (comb (pe_f k (pa_a j))) (comb (pe_f k (pa_a j))) * …) -/ ring)
  --> g : ∑ i ∈ range 2, ∑ i_1 ∈ range pa_n, SGam (sgn i) (Gam ψ) (comb (pe_f k (pa_a i_1))) (comb (peg k i i_1)) (comb (pe_f k (pa_a i_1))) (comb (peg k i i_1)) ≤ ∑ i ∈ range 2, ∑ i_1 ∈ range pa_n, 4 * ((5 - sgn i) / 4 * pe_ff k (pa_a i_1) * gam ψ (comb (peg k i i_1)) (comb (peg k i i_1)))
  have e1 (s g i j) : ov (comb (pe_U k s g i)) (comb (pe_U k s g j)) = pe_UU k s g i j := by
    simp only [pe_UU, ev, (L _).U]; /-> ⊢ ov (comb (pe_U k s g i)) (comb (pe_U k s g j)) = ov (comb (pe_U k s g j)) (comb (pe_U k s g i)) -/ exact ov_comm _ _
  have e2 (s g i j) : ov (comb (pe_U k s g i)) (comb (pe_C k j)) = pe_UC k s g i j := by rw [pe_UC, ev, pe_x_low, ov_comm]
  have e3 (i j) : ov (comb (pe_C k i)) (comb (pe_C k j)) = pe_CC k i j := by rw [pe_CC, pe_SS_eq Z B F, pe_x_low, pe_x_low]
  simp only [e1, e2, e3, peQ, pe_E, ← mul_sum, sum_sub_distrib, ← sum_mul] at h q g ⊢
  --> h : ∑ a ∈ range 2, ∑ a_1 ∈ range (pe_r a), ∑ a_2 ∈ range pe_n, ∑ a_3 ∈ range pe_n, SGam (sgn a) (Gam ψ) (comb (pe_U k a a_1 a_2)) (comb (pe_C k a_2)) (comb (pe_U k a a_1 a_3)) (comb (pe_C k a_3)) ≤ (2 * ∫ (x : Config 34), (∑ i, ∑ j < i, wsr (x i) (x j)) * ψ x ^ 2) + 1 / 2 * ∑ i ∈ range 2, ∑ a ∈ range pa_n, SGam (sgn i) (Gam ψ) (comb (pe_f k (pa_a a))) (comb (peg k i a)) (comb (pe_f k (pa_a a))) (comb (peg k i a))
  --> g : … ≤ 4 * ∑ i ∈ range 2, ∑ i_1 ∈ range pa_n, … * …  ⊢ (long)
  linarith

end Cav
end
end

-- Module Tot
def Tot.Facts : Prop :=
  (∀ «k» : ℕ, «k» < (Numerics.«tl_n») → ((Numerics.«tl_L» «k») ≤ (((((Numerics.«h_E» «k») - (Numerics.«pe_E» «k»)) + ((34 : ℝ) * (Numerics.«on_mu» «k»))) - ((2 : ℝ) * (∑ «i» ∈ Finset.range (Numerics.«fi_n» «k»), (Numerics.«fi_N» «k» «i»))))))) ∧
  (∀ «k» : ℕ, «k» < (Numerics.«tl_n») → (Numerics.psd (Numerics.«z_M») fun «p» «q» : ℕ => (Numerics.«fi_H» «k» «p» «q»))) ∧
  True
section
/-! The tilted lower bounds on the molecule's Hamiltonian. -/
set_option maxHeartbeats 200000
noncomputable section
open QM Finset Numerics
namespace Cav

theorem slow_fl (H : Base) (k) : Slow fun x => ∑ s ∈ range k_n, k_c s * fl k s x := by
  refine Slow.sum _ fun s hs => .const_mul (.add (.sub (.sum _ fun i _ => .sum _ fun j _ => ?_)
    (.const_mul (.sum _ fun i _ => .sum _ fun a _ => .const_mul ?_ _) _)) (.const _)) _ <;>
  exact (Tempered.gaussian (by fun_prop) (H.P.1.2.1 s (mem_range.1 hs)).le).slow

theorem fl_nonneg {s} (h : 0 ≤ k_a s) (k x) : 0 ≤ fl k s x := by
  refine ((show PosKernel fun x y => G (k_a s) y x from posKernel_gaussian h).sum_nonneg (univ.disjSum (range h_n))
    (Sum.elim (fun _ : Fin 34 => 1) fun a => -h_q k s a) (Sum.elim x fun a => pt (h_X a))).trans_eq ?_
  --> ⊢ ∑ i ∈ univ.disjSum (range h_n), ∑ j ∈ univ.disjSum (range h_n), Sum.elim (fun x => 1) (fun a => -h_q k s a) i * G (k_a s) (Sum.elim x (fun a => pt (h_X a)) j) (Sum.elim x (fun a => pt (h_X a)) i) * Sum.elim (fun x => 1) (fun a => -h_q k s a) j = fl k s x
  simp only [fl, sum_disjSum, Sum.elim_inl, Sum.elim_inr, one_mul, mul_one, neg_mul, mul_neg, sum_neg_distrib, sum_add_distrib,
    sum_comm (s := range h_n) (t := (univ : Finset (Fin 34))), G_symm _ (x _) (pt _), mul_comm (G _ _ (x _))]
  ring

theorem tilt (H : Base) (B : Baz.Facts) (P : Pr.Facts) (F : Tot.Facts) {k : ℕ} (hk : k < tl_n) :
    Tilt 34 17 nuclei (tl_L k) (tiltV ff (tl_e k) (tl_p k) (tl_r k)) := by
  intro ψ hψ hP
  --> ψ : Config 34 → ℝ;  hψ : Test ψ;  hP : Pauli 17 ψ
  --> ⊢ ∫ (x : Config 34), (tl_L k + tot … x) * ψ x ^ 2 ≤ (molecule 34 17 nuclei).energy ψ
  have r (a) := (trial_comb H.Z a).rapid
  --> r : ∀ (a : ℕ → ℝ), Rapid (comb a)
  have o {i} (hi : i ∈ range (fi_n k)) {c u} (hu : Perp c u) : ov (comb (fi_F k i)) (fun x => comb c x + u x) = ∑ q ∈ range z_M, fi_SF k q i * c q := by
    simp only [ov_perp H.Z hu, fi_SF, mem_range.1 hi, if_true]
  have one := ((lift_norm hψ).mul (on_mu k)).le hψ (((lift_form hψ (weight_vall H k)).add (lift_peQ H.Z hψ hP k)).add
    (.sum (fi_n k) fun i => lift_ov hψ hP (r (fi_F k i)) (r (fi_F k i)))) fun f hf => by
      --> f : Space → ℝ;  hf : Test f
      --> ⊢ on_mu k * ∫ (y : Space), f y ^ 2 ≤ (((∫ (y : Space), gradSq f y) / 2 + ∫ (y : Space), vall k y * f y ^ 2) + peQ k fun f_1 g => ov f_1 f * ov g f) + ∑ a ∈ range (fi_n k), ov (comb (fi_F k a)) f * ov (comb (fi_F k a)) f
      obtain ⟨c, u, hu, rfl⟩ := split H.Z H.X hf.trial
      --> c : ℕ → ℝ;  u : Space → ℝ;  hu : Perp c u;  hf : Test fun x => comb c x + u x
      --> ⊢ on_mu k * ∫ (y : Space), (fun x => comb c x + u x) y ^ 2 ≤ (((∫ (y : Space), gradSq (fun x => comb c x + u x) y) / 2 + ∫ (y : Space), vall k y * (fun x => comb c x + u x) y ^ 2) + peQ k fun f g => (ov f fun x => comb c x + u x) * ov g fun x => comb c x + u x) + ∑ a ∈ range (fi_n k), (ov (comb (fi_F k a)) fun x => comb c x + u x) * ov (comb (fi_F k a)) fun x => comb c x + u x
      have h1 := one_body H hk hu hf
      --> h1 : (quad z_M (on_H k) c + on_th * ∫ (x : Space), av3 gr_k gr_n x (on_w k) * u x ^ 2) + on_mu k * ∫ (x : Space), (comb c x + u x) ^ 2 ≤ form₁ (vall k) (fun x => comb c x + u x) fun x => comb c x + u x
      rw [form₁_self (weight_vall H k) hf.trial] at h1
      --> h1 : … ≤ (∫ (x : Space), gradSq (fun x => comb c x + u x) x) / 2 + ∫ (x : Space), vall k x * (comb c x + u x) ^ 2
      have h2 := quad_nonneg (F.2.1 k hk) c
      --> h2 : 0 ≤ quad z_M (fun p q => fi_H k p q) c
      unfold fi_H at h2
      --> h2 : 0 ≤ quad z_M (fun p q => on_H k p q + pe_H2 k p q + ∑ i ∈ range (fi_n k), fi_SF k p i * fi_SF k q i) c
      rw [quad_add, quad_add, quad_gram] at h2
      --> h2 : 0 ≤ quad z_M (on_H k) c + quad z_M (pe_H2 k) c + ∑ r ∈ range (fi_n k), (∑ i ∈ range z_M, fi_SF k i r * c i) ^ 2
      have h3 : 0 ≤ on_th * ∫ x, av3 gr_k gr_n x (on_w k) * u x ^ 2 := mul_nonneg H.O.1.1.le (integral_nonneg fun x => mul_nonneg
        ((av3_const (knots H.P) 0).ge.trans (av3_le (knots H.P) fun i hi j hj l hl => (H.O.1.2.2 k hk i hi j hj l hl).le)) (sq_nonneg _))
      rw [peQ_eq H.Z B P hu, sum_congr (s₁ := range (fi_n k)) rfl fun i hi => by rw [o hi hu, ← sq]]
      --> ⊢ … ≤ … + quad z_M (pe_H2 k) c + ∑ i ∈ range (fi_n k), (∑ q ∈ range z_M, fi_SF k q i * c q) ^ 2
      linarith
  --> one : on_mu k * (34 * ∫ (x : Config 34), ψ x ^ 2) ≤ ∑ i, ((∫ (x : Config 34), gradSqOf i ψ x) / 2 + ∫ (x : Config 34), vall k (x i) * ψ x ^ 2) + peQ k (gam ψ) + ∑ a ∈ range (fi_n k), gam ψ (comb (fi_F k a)) (comb (fi_F k a))
  have fill := sum_le_sum (s := range (fi_n k)) fun i hi => show gam ψ (comb (fi_F k i)) (comb (fi_F k i)) ≤
      2 * (fi_N k i * ∫ x, ψ x ^ 2) by
    have h (s) := spinRdm₁_le s hP hψ.rapid (r (fi_F k i))
    --> h : ∀ (s : ℕ), spinRdm₁ 17 ψ s (comb (fi_F k i)) (comb (fi_F k i)) ≤ (∫ (y : Space), comb (fi_F k i) y ^ 2) * ∫ (x : Config 34), ψ x ^ 2
    simp only [sq (comb _ _)] at h
    --> h : ∀ (s : ℕ), … ≤ (∫ (y : Space), comb (fi_F k i) y * comb (fi_F k i) y) * ∫ (x : Config 34), ψ x ^ 2
    rw [fi_N, ← ov_comb H.Z]
    --> ⊢ … ≤ 2 * (ov (comb (fi_F k i)) (comb (fi_F k i)) * ∫ (x : Config 34), ψ x ^ 2)
    simp only [gam, Fock.inner_destroy₁ _ hP hψ.rapid (r _) (r _), sum_range_succ (n := 1), sum_range_one, ov]
    --> ⊢ spinRdm₁ 17 ψ 0 (comb (fi_F k i)) (comb (fi_F k i)) + spinRdm₁ 17 ψ 1 (comb (fi_F k i)) (comb (fi_F k i)) ≤ 2 * ((∫ (y : Space), comb (fi_F k i) y * comb (fi_F k i) y) * ∫ (x : Config 34), ψ x ^ 2)
    linarith [h 0, h 1]
  --> fill : ∑ i ∈ range (fi_n k), gam ψ (comb (fi_F k i)) (comb (fi_F k i)) ≤ ∑ i ∈ range (fi_n k), 2 * (fi_N k i * ∫ (x : Config 34), ψ x ^ 2)
  rw [← mul_sum, ← sum_mul] at fill
  --> fill : … ≤ 2 * ((∑ i ∈ range (fi_n k), fi_N k i) * ∫ (x : Config 34), ψ x ^ 2)
  have p1 := pe_many H.Z H.K B P hk hψ hP
  --> p1 : peQ k (gam ψ) - pe_E k * ∫ (x : Config 34), ψ x ^ 2 ≤ ∫ (x : Config 34), (∑ i, ∑ j < i, wsr (x i) (x j)) * ψ x ^ 2
  have p2 : 0 ≤ ∫ x, (∑ s ∈ range k_n, k_c s * fl k s x) * ψ x ^ 2 := integral_nonneg fun x => mul_nonneg
    (sum_nonneg fun s hs => mul_nonneg (H.K.2.1.1 s (mem_range.1 hs)) (fl_nonneg (H.P.1.2.1 s (mem_range.1 hs)).le k x)) (sq_nonneg _)
  have p3 := mul_le_mul_of_nonneg_right (F.1 k hk) (by positivity : 0 ≤ ∫ x, ψ x ^ 2)
  --> p3 : tl_L k * ∫ (x : Config 34), ψ x ^ 2 ≤ (h_E k - pe_E k + 34 * on_mu k - 2 * ∑ i ∈ range (fi_n k), fi_N k i) * ∫ (x : Config 34), ψ x ^ 2
  have t := hψ.trial
  --> t : Trial ψ
  have s1 : Slow fun x : Config 34 => ∑ i, ∑ j ∈ Iio i, wsr (x i) (x j) := .sum _ fun i _ => .sum _ fun j _ => slow_wsr H.K _ i j
  have s2 : Slow (tot (N := 34) (tiltV ff (tl_e k) (tl_p k) (tl_r k))) := by
    have := tempered_ff H.P; have := this.slow
    --> this✝ : Tempered ff;  this : Slow ff
    unfold tot tiltV; /-> ⊢ Slow fun x => ∑ i, (tl_e k * ff (x i) - 2 * tl_p k * pd (unit 2) ff (x i) + tl_r k * gradSq ff (x i)) -/ fun_prop
  have I {V : Config 34 → ℝ} (h : Weight V) := Energy.integrable h t
  --> I : ∀ {V : Config 34 → ℝ}, Weight V → Integrable (fun x => V x * ψ x ^ 2) volume
  have wv (i) : Weight fun x : Config 34 => vall k (x i) := (weight_vall H k).comp (Onto.apply i)
  have w1 := Weight.sum univ fun i _ => wv i
  --> w1 : Weight fun x => ∑ i, vall k (x i)
  have w2 := (Weight.const (h_E k)).add s2.weight
  --> w2 : Weight fun x => h_E k + tot (tiltV ff (tl_e k) (tl_p k) (tl_r k)) x
  have w3 := ((slow_fl H k).const_mul (1 / 2)).weight
  --> w3 : Weight fun x => 1 / 2 * ∑ s ∈ range k_n, k_c s * fl k s x
  have V := integral_mono_ae (I (((w2.add w1).add s1.weight).add w3)) (I (Weight.molecule 17 nuclei)) (by
    --> ⊢ (fun x => (h_E k + … + ∑ i, vall k (x i) + ∑ i, ∑ j < i, wsr (x i) (x j) + 1 / 2 * ∑ s ∈ range k_n, k_c s * fl k s x) * ψ x ^ 2) ≤ᵐ[volume] fun x => (molecule 34 17 nuclei).potential x * ψ x ^ 2
    filter_upwards [pot_ge H.Z H.X H.P H.K k] with x hx
    --> x : Config 34
    --> hx : h_E k + tot (vone k) x + ∑ i, ∑ j < i, wsr (x i) (x j) + (∑ s ∈ range k_n, k_c s * fl k s x) / 2 ≤ (molecule 34 17 nuclei).potential x
    --> ⊢ (h_E k + tot (tiltV ff (tl_e k) (tl_p k) (tl_r k)) x + ∑ i, vall k (x i) + ∑ i, ∑ j < i, wsr (x i) (x j) + 1 / 2 * ∑ s ∈ range k_n, k_c s * fl k s x) * ψ x ^ 2 ≤ (molecule 34 17 nuclei).potential x * ψ x ^ 2
    refine mul_le_mul_of_nonneg_right (le_trans (le_of_eq ?_) hx) (sq_nonneg _)
    --> ⊢ … + … = h_E k + tot (vone k) x + ∑ i, ∑ j < i, wsr (x i) (x j) + (∑ s ∈ range k_n, k_c s * fl k s x) / 2
    simp only [vall, tot, sum_sub_distrib]; /-> ⊢ h_E k + ∑ i, tiltV ff (tl_e k) (tl_p k) (tl_r k) (x i) + (∑ x_1, vone k (x x_1) - ∑ i, tiltV ff (tl_e k) (tl_p k) (tl_r k) (x i)) + ∑ i, ∑ j < i, wsr (x i) (x j) + … = h_E k + ∑ x_1, vone k (x x_1) + ∑ i, ∑ j < i, wsr (x i) (x j) + … -/ ring)
  --> V : ∫ (x : Config 34), (h_E k + tot (tiltV ff (tl_e k) (tl_p k) (tl_r k)) x + ∑ i, vall k (x i) + ∑ i, ∑ j < i, wsr (x i) (x j) + 1 / 2 * ∑ s ∈ range k_n, k_c s * fl k s x) * ψ x ^ 2 ≤ ∫ (x : Config 34), (molecule 34 17 nuclei).potential x * ψ x ^ 2
  rw [Energy.integral_plus ((w2.add w1).add s1.weight) w3 t, Energy.integral_plus (w2.add w1) s1.weight t,
    Energy.integral_plus w2 w1 t, Energy.integral_plus (Weight.const _) s2.weight t] at V
  --> V : ((((∫ (x : Config 34), h_E k * ψ x ^ 2) + ∫ (x : Config 34), … * ψ x ^ 2) + ∫ (x : Config 34), (∑ i, vall k (x i)) * ψ x ^ 2) + ∫ (x : Config 34), (∑ i, ∑ j < i, wsr (x i) (x j)) * ψ x ^ 2) + ∫ (x : Config 34), (1 / 2 * ∑ s ∈ range k_n, k_c s * fl k s x) * ψ x ^ 2 ≤ …
  have e : ∫ x, (∑ i, vall k (x i)) * ψ x ^ 2 = ∑ i, ∫ x, vall k (x i) * ψ x ^ 2 := by
    simp only [sum_mul]; /-> ⊢ ∫ (x : Config 34), ∑ i, vall k (x i) * ψ x ^ 2 = ∑ i, ∫ (x : Config 34), vall k (x i) * ψ x ^ 2 -/ exact integral_finsetSum _ fun i _ => I (wv i)
  simp only [mul_assoc (1 / 2 : ℝ), integral_const_mul] at V
  --> V : ((((h_E k * ∫ (a : Config 34), ψ a ^ 2) + …) + …) + …) + 1 / 2 * ∫ (a : Config 34), (∑ s ∈ range k_n, k_c s * fl k s a) * ψ a ^ 2 ≤ …
  rw [energy_eq (Weight.molecule 17 nuclei) t, Energy.integral_plus (Weight.const _) s2.weight t, integral_const_mul]
  --> ⊢ (tl_L k * ∫ (a : Config 34), ψ a ^ 2) + ∫ (x : Config 34), … * ψ x ^ 2 ≤ ∑ i, (∫ (x : Config 34), gradSqOf i ψ x) / (2 * (molecule 34 17 nuclei).mass i) + ∫ (x : Fin 34 → Space), (molecule 34 17 nuclei).potential x * ψ x ^ 2
  simp only [show ∀ i, (molecule 34 17 nuclei).mass i = 1 from fun _ => rfl, mul_one]
  --> ⊢ … ≤ ∑ x, (∫ (x_1 : Config 34), gradSqOf x ψ x_1) / 2 + …
  rw [sum_add_distrib] at one
  --> one : … ≤ (∑ x, (∫ (x_1 : Config 34), gradSqOf x ψ x_1) / 2 + ∑ x, ∫ (x_1 : Config 34), vall k (x_1 x) * ψ x_1 ^ 2) + peQ k (gam ψ) + …
  linarith

end Cav
end
end

-- Module Hf
def Hf.Facts : Prop :=
  ((∀ «p» : ℕ, «p» < (Numerics.«hf_n») → ((0 : ℝ) < (Numerics.«hf_a» «p»))) ∧ (∀ «i» : ℕ, «i» < (17 : ℕ) → ((0 : ℝ) < (Numerics.«hf_W» «i» «i»)))) ∧
  ((((Numerics.«nu_E» + (∑ «p» ∈ Finset.range (Numerics.«hf_n»), (∑ «q» ∈ Finset.range (Numerics.«hf_n»), (((Numerics.«hf_D» «p» «q») + (Numerics.«hf_D» «p» «q»)) * (Numerics.«hf_h» «p» «q»))))) + ((∑ «p» ∈ Finset.range (Numerics.«hf_n»), (((2 : ℝ) * (∑ «r» ∈ Finset.range «p», (Numerics.«hf_blk» «p» «r»))) + (Numerics.«hf_blk» «p» «p»))) / (Real.sqrt Real.pi)))) ≤ (Numerics.«hf_E»)) ∧
  True
section
/-! A Slater determinant bounds the molecule's energy from above. -/
noncomputable section
open QM Finset Numerics
namespace Cav

def hb (p : ℕ) : Space → ℝ := G (hf_a p) (pt (hf_X p))

theorem tri {f : ℕ → ℕ → ℝ} (h : ∀ p q, f p q = f q p) (n : ℕ) :
    ∑ p ∈ range n, ∑ q ∈ range n, f p q = ∑ p ∈ range n, (2 * ∑ q ∈ range p, f p q + f p p) := by
  induction n with
  | zero => simp
  | succ n ih =>
    rw [sum_range_succ (fun p => 2 * _ + _), ← ih]
    simp only [sum_range_succ, sum_add_distrib, h n]; ring

theorem hf_up_ge (w x : ℝ) : w * gb x ≤ hf_up w x := by
  simp only [hf_up, hf_F, gb_eq]; split_ifs with h
  --> h : hf_x (hf_find x 0 32768) < x ∧ x < hf_x (hf_find x 0 32768 + 1) ∧ |w| < 12345e-9
  --> ⊢ w * boys 0 x ≤ max (w * boys 0 (hf_x (hf_find x 0 32768))) (w * boys 0 (hf_x (hf_find x 0 32768 + 1)))
  · rcases le_total 0 w with c | c
    --> c : 0 ≤ w
    · exact le_max_of_le_left (mul_le_mul_of_nonneg_left (boys_antitone 0 h.1.le) c)
    --> c : w ≤ 0
    · exact le_max_of_le_right (mul_le_mul_of_nonpos_left (boys_antitone 0 h.2.1.le) c)
  --> h : ¬(hf_x (hf_find x 0 32768) < x ∧ x < hf_x (hf_find x 0 32768 + 1) ∧ |w| < 12345e-9)
  --> ⊢ w * boys 0 x ≤ w * boys 0 x
  · rfl

def eri (p q r s : ℕ) : ℝ := hf_S p q * hf_S r s / √(hf_v p q + hf_v r s) *
  gb (‖pt (hf_P p q) - pt (hf_P r s)‖ ^ 2 / (hf_v p q + hf_v r s))

theorem hf_two : ∑ p ∈ range hf_n, ∑ q ∈ range hf_n, ∑ r ∈ range hf_n, ∑ s ∈ range hf_n,
    (4 * hf_D p q * hf_D r s - 2 * (hf_D p s * hf_D q r)) * eri p q r s ≤
    ∑ p ∈ range hf_n, (2 * ∑ r ∈ range p, hf_blk p r + hf_blk p p) := by
  have sD (p q) : hf_D p q = hf_D q p := by simp only [hf_D, mul_comm]
  have e2 (p q r s) : eri p q r s = eri r s p q := by simp only [eri, norm_sub_rev, add_comm, mul_comm]
  have e1 (p q r s) : eri p q r s = eri q p r s := by
    have : hf_P p q = hf_P q p := by ext k; /-> k : ℕ  ⊢ hf_P p q k = hf_P q p k -/ simp only [hf_P, add_comm]
    simp only [eri, this, hf_v, add_comm (hf_a p), hf_S, gs, mul_comm (hf_a p), hf_d, ← nsq_pt, norm_sub_rev (pt (hf_X p))]
  have e3 (p q r s) : eri p q r s = eri p q s r := by rw [e2, e1, e2]
  let T (p q r s) := (4 * hf_D p q * hf_D r s - hf_D p s * hf_D q r - hf_D p r * hf_D q s) * eri p q r s
  have t1 (p q r s) : T p q r s = T q p r s := by simp only [T, e1 p q, sD p q]; /-> ⊢ (4 * hf_D q p * hf_D r s - hf_D p s * hf_D q r - hf_D p r * hf_D q s) * eri q p r s = (4 * hf_D q p * hf_D r s - hf_D q s * hf_D p r - hf_D q r * hf_D p s) * eri q p r s -/ ring
  have t2 (p q r s) : T p q r s = T r s p q := by simp only [T, e2 p q r s, sD r q, sD s p, sD r p, sD s q]; /-> ⊢ (4 * hf_D p q * hf_D r s - hf_D p s * hf_D q r - hf_D p r * hf_D q s) * eri r s p q = (4 * hf_D r s * hf_D p q - hf_D q r * hf_D p s - hf_D p r * hf_D q s) * eri r s p q -/ ring
  have le (p q r s) : T p q r s ≤ hf_term p q r s := le_trans (by simp only [T, eri, nsq_pt, mul_assoc, le_rfl]) (hf_up_ge _ _)
  let R (p q r) := 2 * ∑ s ∈ range r, T p q r s + T p q r r
  let B (p r) := 2 * ∑ q ∈ range p, R p q r + R p p r
  have sB (p r) : B p r = B r p := by
    simp only [B, R, sum_add_distrib, ← mul_sum, t2 r _ p]; rw [sum_comm]; /-> ⊢ 2 * (2 * ∑ y ∈ range r, ∑ x ∈ range p, T p x r y + ∑ x ∈ range p, T p x r r) + (2 * ∑ s ∈ range r, T p p r s + T p p r r) = 2 * (2 * ∑ x ∈ range r, ∑ x_1 ∈ range p, T p x_1 r x + ∑ s ∈ range r, T p p r s) + (2 * ∑ x ∈ range p, T p x r r + T p p r r) -/ ring
  have lB (p r) (h : r ≤ p) : B p r ≤ hf_blk p r := by
    simp only [hf_blk, if_neg h.not_gt, hf_row, B, R]; /-> ⊢ 2 * ∑ x ∈ range p, (2 * ∑ s ∈ range r, T p x r s + T p x r r) + (2 * ∑ s ∈ range r, T p p r s + T p p r r) ≤ 2 * ∑ q ∈ range p, (2 * ∑ s ∈ range r, hf_term p q r s + hf_term p q r r) + (2 * ∑ s ∈ range r, hf_term p p r s + hf_term p p r r) -/ gcongr <;> apply le
  calc _ = ∑ p ∈ range hf_n, ∑ q ∈ range hf_n, ∑ r ∈ range hf_n, ∑ s ∈ range hf_n, T p q r s := by
        refine sum_congr rfl fun p _ => sum_congr rfl fun q _ => ?_
        --> p : ℕ;  x✝¹ : p ∈ range hf_n;  q : ℕ;  x✝ : q ∈ range hf_n
        --> ⊢ ∑ r ∈ range hf_n, ∑ s ∈ range hf_n, (4 * hf_D p q * hf_D r s - 2 * (hf_D p s * hf_D q r)) * eri p q r s = ∑ r ∈ range hf_n, ∑ s ∈ range hf_n, T p q r s
        have : ∑ r ∈ range hf_n, ∑ s ∈ range hf_n, hf_D p r * hf_D q s * eri p q r s =
            ∑ r ∈ range hf_n, ∑ s ∈ range hf_n, hf_D p s * hf_D q r * eri p q r s := by
          rw [sum_comm]; /-> ⊢ ∑ y ∈ range hf_n, ∑ x ∈ range hf_n, hf_D p x * hf_D q y * eri p q x y = … -/ exact sum_congr rfl fun r _ => sum_congr rfl fun s _ => by rw [e3]
        simp only [T, sub_mul, sum_sub_distrib, this, mul_assoc (2 : ℝ), ← mul_sum]; /-> ⊢ ∑ x ∈ range hf_n, ∑ x_1 ∈ range hf_n, 4 * hf_D p q * hf_D x x_1 * eri p q x x_1 - 2 * ∑ i ∈ range hf_n, ∑ i_1 ∈ range hf_n, hf_D p i_1 * hf_D q i * eri p q i i_1 = ∑ x ∈ range hf_n, ∑ x_1 ∈ range hf_n, 4 * hf_D p q * hf_D x x_1 * eri p q x x_1 - ∑ x ∈ range hf_n, ∑ x_1 ∈ range hf_n, hf_D p x_1 * hf_D q x * eri p q x x_1 - ∑ r ∈ range hf_n, ∑ s ∈ range hf_n, hf_D p s * hf_D q r * eri p q r s -/ ring
    _ = ∑ p ∈ range hf_n, ∑ r ∈ range hf_n, B p r := by
        rw [tri fun p q => by simp only [t1 p q]]
        --> ⊢ ∑ p ∈ range hf_n, (2 * ∑ q ∈ range p, … + ∑ r ∈ range hf_n, ∑ s ∈ range hf_n, T p p r s) = …
        have this (p q) := tri (f := T p q) (fun r s => by rw [t2, t1, t2]) hf_n
        --> this : ∀ (p q : ℕ), ∑ p_1 ∈ range hf_n, ∑ q_1 ∈ range hf_n, T p q p_1 q_1 = ∑ p_1 ∈ range hf_n, (2 * ∑ q_1 ∈ range p_1, T p q p_1 q_1 + T p q p_1 p_1)
        simp only [this]
        --> ⊢ ∑ x ∈ range hf_n, (2 * ∑ x_1 ∈ range x, ∑ p ∈ range hf_n, (2 * ∑ q ∈ range p, T x x_1 p q + T x x_1 p p) + ∑ p ∈ range hf_n, (2 * ∑ q ∈ range p, T x x p q + T x x p p)) = …
        exact sum_congr rfl fun p _ => by rw [sum_comm, mul_sum, ← sum_add_distrib]
    _ ≤ _ := by
        rw [tri sB]; gcongr with p _ r hr
        --> p : ℕ;  a✝ : p ∈ range hf_n;  r : ℕ;  hr : r ∈ range p  ⊢ B p r ≤ hf_blk p r
        exacts [lB p r (mem_range.1 hr).le, lB p p le_rfl]

theorem hf_upper (F : Hf.Facts) : (molecule 34 17 nuclei).groundEnergy ≤ hf_E := by
  obtain ⟨⟨pos, hW⟩, hE, -⟩ := F
  --> pos : ∀ p < hf_n, 0 < hf_a p;  hW : ∀ i < 17, 0 < hf_W i i
  --> hE : nu_E + ∑ p ∈ range hf_n, ∑ q ∈ range hf_n, (hf_D p q + hf_D p q) * hf_h p q + (∑ p ∈ range hf_n, (2 * ∑ r ∈ range p, hf_blk p r + hf_blk p p)) / √Real.pi ≤ hf_E
  have tb : ∀ p < hf_n, Trial (hb p) := fun p hp => trial_G (pos p hp)
  have pp {p q} (hp : p ∈ range hf_n) (hq : q ∈ range hf_n) := add_pos (pos p (mem_range.1 hp)) (pos q (mem_range.1 hq))
  --> pp : ∀ {p q : ℕ}, p ∈ range hf_n → q ∈ range hf_n → 0 < hf_a p + hf_a q
  have O := orbitals_of_gramSchmidt (n := 17) (U := hf_U) tb hf_S hf_C hf_W
    (fun p hp q hq => by rw [hf_S, hf_d, ← nsq_pt]; /-> p : ℕ;  hp : p < hf_n;  q : ℕ;  hq : q < hf_n  ⊢ ∫ (y : Space), hb p y * hb q y = gs (hf_a p) (hf_a q) (‖pt (hf_X p) - pt (hf_X q)‖ ^ 2) -/ exact int_GG (add_pos (pos p hp) (pos q hq)))
    (fun j _ i _ => by rw [hf_W]) (fun i p => by rw [hf_U]) hW
  --> O : Orbitals 17 (combine hf_n hb hf_U)
  obtain ⟨t, P, n⟩ := occupy_spec (N := 34) O O rfl
  --> t : Trial (occupy 34 17 (combine hf_n hb hf_U) (combine hf_n hb hf_U))
  --> P : Pauli 17 (occupy 34 17 (combine hf_n hb hf_U) (combine hf_n hb hf_U))
  --> n : ∫ (x : Config 34), occupy 34 17 (combine hf_n hb hf_U) (combine hf_n hb hf_U) x ^ 2 = 1
  refine (regular_molecule 34 17 nuclei).groundEnergy_le ((smoothable_pauli 17).admits t P) (by simp [n]) ?_
  --> ⊢ (molecule 34 17 nuclei).energy (occupy 34 17 (combine hf_n hb hf_U) (combine hf_n hb hf_U)) ≤ hf_E * ∫ (x : Config 34), occupy 34 17 (combine hf_n hb hf_U) (combine hf_n hb hf_U) x ^ 2
  rw [n, mul_one, ← form_self, (elements_molecule 34 17 nuclei).density (P := hf_D) (Q := hf_D) tb O O rfl (fun _ _ => rfl) fun _ _ => rfl]
  --> ⊢ nuclearRepulsion nuclei + ∑ p ∈ range hf_n, ∑ q ∈ range hf_n, (hf_D p q + hf_D p q) * form₁ (fun y => -(List.map (fun n => n.1 / ‖y - n.2‖) nuclei).sum) (hb p) (hb q) + (∑ p ∈ range hf_n, ∑ q ∈ range hf_n, ∑ r ∈ range hf_n, ∑ s ∈ range hf_n, ((hf_D p q + hf_D p q) * (hf_D r s + hf_D r s) - hf_D p s * hf_D q r - hf_D p s * hf_D q r) * ∫ (y : Space) (z : Space), (hb p * hb q) y * (hb r * hb s) z / ‖y - z‖) / 2 ≤ hf_E
  have mul {p q} (hp : p ∈ range hf_n) (hq : q ∈ range hf_n) (x) : hb p x * hb q x = hf_K p q * G (hf_a p + hf_a q) (pt (hf_P p q)) x := by
    rw [hb, hb, G_mul (pp hp hq).ne', nsq_pt]
    --> ⊢ Real.exp (-(hf_a p * hf_a q / (hf_a p + hf_a q)) * ((hf_X p 0 - hf_X q 0) ^ 2 + (hf_X p 1 - hf_X q 1) ^ 2 + (hf_X p 2 - hf_X q 2) ^ 2)) * G (hf_a p + hf_a q) (productCentre (hf_a p) (pt (hf_X p)) (hf_a q) (pt (hf_X q))) x = …
    congr 2; ext k; /-> k : Fin 3  ⊢ (productCentre (hf_a p) (pt (hf_X p)) (hf_a q) (pt (hf_X q))).ofLp k = (pt (hf_P p q)).ofLp k -/ simp only [productCentre, pt_apply, hf_P]
  refine le_trans (add_le_add (le_of_eq ?_) ?_) hE
  --> ⊢ … = nu_E + ∑ p ∈ range hf_n, ∑ q ∈ range hf_n, (hf_D p q + hf_D p q) * hf_h p q
  · congr 1
    --> ⊢ nuclearRepulsion nuclei = nu_E
    · rw [nuclei_eq]; /-> ⊢ nuclearRepulsion (nucleiOf 12 nu_Z nu_X) = nu_E -/ exact nuclearRepulsion_nucleiOf
    --> ⊢ ∑ p ∈ range hf_n, ∑ q ∈ range hf_n, (hf_D p q + hf_D p q) * form₁ (fun y => -(List.map (fun n => n.1 / ‖y - n.2‖) nuclei).sum) (hb p) (hb q) = ∑ p ∈ range hf_n, ∑ q ∈ range hf_n, (hf_D p q + hf_D p q) * hf_h p q
    refine sum_congr rfl fun p hp => sum_congr rfl fun q hq => congrArg _ ?_
    --> p : ℕ;  hp : p ∈ range hf_n;  q : ℕ;  hq : q ∈ range hf_n
    --> ⊢ form₁ (fun y => -(List.map (fun n => n.1 / ‖y - n.2‖) nuclei).sum) (hb p) (hb q) = hf_h p q
    have t1 := tb p (mem_range.1 hp); have t2 := tb q (mem_range.1 hq)
    --> t1 : Trial (hb p);  t2 : Trial (hb q)
    have k := kin_GG (A := pt (hf_X p)) (B := pt (hf_X q)) (pos p (mem_range.1 hp)) (pos q (mem_range.1 hq))
    --> k : form₁ (fun x => 0) (G (hf_a p) (pt (hf_X p))) (G (hf_a q) (pt (hf_X q))) = gt (hf_a p) (hf_a q) (‖pt (hf_X p) - pt (hf_X q)‖ ^ 2)
    rw [← hb, ← hb, form₁_eq (Weight.const 0) t1 t2, nsq_pt] at k
    --> k : ∑ k, (∫ (x : Space), pd (unit k) (hb p) x * pd (unit k) (hb q) x) / 2 + ∫ (x : Space), 0 * (hb p x * hb q x) = gt (hf_a p) (hf_a q) ((hf_X p 0 - hf_X q 0) ^ 2 + (hf_X p 1 - hf_X q 1) ^ 2 + (hf_X p 2 - hf_X q 2) ^ 2)
    rw [form₁_eq (by fun_prop) t1 t2, hf_h, hf_d, ← k]
    simp only [zero_mul, integral_zero, add_zero, neg_mul, integral_neg, ← sub_eq_add_neg, nuclei_eq, sum_nucleiOf, sum_mul]
    rw [integral_finsetSum _ fun _ _ => by fun_prop]
    congr 1; refine sum_congr rfl fun A _ => ?_
    --> A : ℕ;  x✝ : A ∈ range 12
    --> ⊢ ∫ (a : Space), nu_Z A / ‖a - !₂[nu_X A 0, nu_X A 1, nu_X A 2]‖ * (hb p a * hb q a) = nu_Z A * (hf_K p q * (2 * Real.pi / (hf_a p + hf_a q) * gb ((hf_a p + hf_a q) * ((hf_P p q 0 - nu_X A 0) ^ 2 + (hf_P p q 1 - nu_X A 1) ^ 2 + (hf_P p q 2 - nu_X A 2) ^ 2))))
    have := hermiteGauss_coulomb (l := 0) (P := pt (hf_P p q)) (C := pt (nu_X A)) (pp hp hq)
    --> this : ∫ (x : Space), 1 / ‖x - pt (nu_X A)‖ * hermiteGauss (hf_a p + hf_a q) 0 (pt (hf_P p q) - x) = 2 * Real.pi / (hf_a p + hf_a q) * hermiteCoulomb 0 (hf_a p + hf_a q) 0 (pt (hf_P p q) - pt (nu_X A))
    simp only [hermiteGauss_zero, norm_sub_rev (pt (hf_P p q))] at this
    --> this : ∫ (x : Space), 1 / ‖x - pt (nu_X A)‖ * Real.exp (-(hf_a p + hf_a q) * ‖x - pt (hf_P p q)‖ ^ 2) = …
    rw [show (0 : Fin 3 → ℕ) = ![0, 0, 0] by decide, hermiteCoulomb_zero, pow_zero, one_mul, ← gb_eq] at this
    --> this : … = 2 * Real.pi / (hf_a p + hf_a q) * gb ((hf_a p + hf_a q) * ((pt (hf_P p q) - pt (nu_X A)).ofLp 0 ^ 2 + (pt (hf_P p q) - pt (nu_X A)).ofLp 1 ^ 2 + (pt (hf_P p q) - pt (nu_X A)).ofLp 2 ^ 2))
    refine Eq.trans ?_ (congrArg (fun y => nu_Z A * (hf_K p q * y)) this)
    --> ⊢ … = nu_Z A * (hf_K p q * ∫ (x : Space), 1 / ‖x - pt (nu_X A)‖ * Real.exp (-(hf_a p + hf_a q) * ‖x - pt (hf_P p q)‖ ^ 2))
    simp only [← integral_const_mul, mul hp hq]
    --> ⊢ ∫ (a : Space), … * (hf_K p q * G (hf_a p + hf_a q) (pt (hf_P p q)) a) = ∫ (a : Space), nu_Z A * (hf_K p q * (1 / ‖a - pt (nu_X A)‖ * Real.exp (-(hf_a p + hf_a q) * ‖a - pt (hf_P p q)‖ ^ 2)))
    congr 1; ext x; simp only [G, pt]; /-> x : Space  ⊢ nu_Z A / ‖x - !₂[nu_X A 0, nu_X A 1, nu_X A 2]‖ * (hf_K p q * Real.exp (-(hf_a p + hf_a q) * ‖x - !₂[hf_P p q 0, hf_P p q 1, hf_P p q 2]‖ ^ 2)) = nu_Z A * (hf_K p q * (1 / ‖x - !₂[nu_X A 0, nu_X A 1, nu_X A 2]‖ * Real.exp (-(hf_a p + hf_a q) * ‖x - !₂[hf_P p q 0, hf_P p q 1, hf_P p q 2]‖ ^ 2))) -/ ring
  --> ⊢ … ≤ (∑ p ∈ range hf_n, (2 * ∑ r ∈ range p, hf_blk p r + hf_blk p p)) / √Real.pi
  · refine le_trans (le_of_eq ?_) (div_le_div_of_nonneg_right hf_two (Real.sqrt_nonneg _))
    --> ⊢ … = (∑ p ∈ range hf_n, ∑ q ∈ range hf_n, ∑ r ∈ range hf_n, ∑ s ∈ range hf_n, (4 * hf_D p q * hf_D r s - 2 * (hf_D p s * hf_D q r)) * eri p q r s) / √Real.pi
    simp only [sum_div]
    refine sum_congr rfl fun p hp => sum_congr rfl fun q hq => sum_congr rfl fun r hr => sum_congr rfl fun s hs => ?_
    --> p : ℕ;  hp : p ∈ range hf_n;  q : ℕ;  hq : q ∈ range hf_n;  r : ℕ;  hr : r ∈ range hf_n;  s : ℕ
    --> hs : s ∈ range hf_n  ⊢ (… * …) / 2 = … / √Real.pi
    have e (x y : Space) : (hb p * hb q) x * (hb r * hb s) y / ‖x - y‖ = hf_K p q * hf_K r s *
        (G (hf_a p + hf_a q) (pt (hf_P p q)) x * G (hf_a r + hf_a s) (pt (hf_P r s)) y / ‖x - y‖) := by
      simp only [Pi.mul_apply, mul hp hq, mul hr hs]; /-> ⊢ hf_K p q * … * (hf_K r s * …) / ‖x - y‖ = hf_K p q * hf_K r s * (G (hf_a p + hf_a q) (pt (hf_P p q)) x * G (hf_a r + hf_a s) (pt (hf_P r s)) y / ‖x - y‖) -/ ring
    have S (p q) : hf_S p q = hf_K p q * √(Real.pi / (hf_a p + hf_a q)) ^ 3 := rfl
    simp only [e, integral_const_mul, coul_GG (pp hp hq) (pp hr hs), gj, eri, S, hf_v]
    have a0 := pp hp hq; have b0 := pp hr hs
    --> a0 : 0 < hf_a p + hf_a q;  b0 : 0 < hf_a r + hf_a s  ⊢ (long)
    generalize hf_a p + hf_a q = a, hf_a r + hf_a s = b, ‖pt (hf_P p q) - pt (hf_P r s)‖ ^ 2 = d at a0 b0 ⊢
    --> a b d : ℝ;  a0 : 0 < a;  b0 : 0 < b
    --> ⊢ … * (hf_K p q * hf_K r s * (2 * Real.pi ^ 2 * √(Real.pi / (a + b)) / (a * b) * gb (a * b / (a + b) * d))) / 2 = … * (hf_K p q * √(Real.pi / a) ^ 3 * (hf_K r s * √(Real.pi / b) ^ 3) / √(1 / a + 1 / b) * gb (d / (1 / a + 1 / b))) / √Real.pi
    have c (a : ℝ) (h : 0 < a) : √(Real.pi / a) ^ 3 = Real.pi / a * (√Real.pi / √a) := by
      rw [pow_succ, Real.sq_sqrt (by positivity), Real.sqrt_div' _ h.le]
    rw [show d / (1 / a + 1 / b) = a * b / (a + b) * d by field_simp; ring, c a a0, c b b0,
      show 1 / a + 1 / b = (a + b) / (a * b) by field_simp; ring, Real.sqrt_div Real.pi_pos.le,
      Real.sqrt_div (add_pos a0 b0).le, Real.sqrt_mul a0.le]
    --> ⊢ … * (hf_K p q * hf_K r s * (2 * Real.pi ^ 2 * (√Real.pi / √(a + b)) / (a * b) * gb (a * b / (a + b) * d))) / 2 = … * (hf_K p q * (Real.pi / a * (√Real.pi / √a)) * (hf_K r s * (Real.pi / b * (√Real.pi / √b))) / (√(a + b) / (√a * √b)) * gb (a * b / (a + b) * d)) / √Real.pi
    generalize gb _ = g
    --> g : ℝ  ⊢ … * (hf_K p q * hf_K r s * (… * g)) / 2 = … * (… * g) / √Real.pi
    field_simp; /-> ⊢ (hf_D p q * (1 + 1) ^ 2 * hf_D r s - hf_D p s * hf_D q r - hf_D p s * hf_D q r) * hf_K p q * hf_K r s * g = hf_K p q * hf_K r s * g * (hf_D p q * hf_D r s * 4 - hf_D p s * hf_D q r * 2) -/ ring

end Cav
end
end

-- Module Main
def Main.Facts : Prop :=
  ((Numerics.«ln_U») < (0.0258831 : ℝ)) ∧
  True
theorem Facts.Zs (h : _root_.Facts) : Zs.Facts :=
  ⟨h.1, trivial⟩
theorem Facts.Blk (h : _root_.Facts) : Blk.Facts :=
  ⟨h.2.1, h.2.2.1, h.2.2.2.1, trivial⟩
theorem Facts.Fix (h : _root_.Facts) : Fix.Facts := …  -- left out, as it's much like another proof
theorem Facts.Line (h : _root_.Facts) : Line.Facts :=
  ⟨h.2.2.2.2.2.2.2.2.2.2.1, h.2.2.2.2.2.2.2.2.2.2.2.1, h.2.2.2.2.2.2.2.2.2.2.2.2.1, trivial⟩
theorem Facts.Pot (h : _root_.Facts) : Pot.Facts := …  -- left out, as it's much like another proof
theorem Facts.Ker (h : _root_.Facts) : Ker.Facts := …  -- left out, as it's much like another proof
theorem Facts.One (h : _root_.Facts) : One.Facts := …  -- left out, as it's much like another proof
theorem Facts.Baz (h : _root_.Facts) : Baz.Facts :=
  ⟨h.2.2.2.2.2.2.2.2.2.2.2.2.2.2.2.2.2.2.2.2.2.2.2.2.2.2.2.2.2.1, h.2.2.2.2.2.2.2.2.2.2.2.2.2.2.2.2.2.2.2.2.2.2.2.2.2.2.2.2.2.2.1, trivial⟩
theorem Facts.Pr (h : _root_.Facts) : Pr.Facts :=
  ⟨h.2.2.2.2.2.2.2.2.2.2.2.2.2.2.2.2.2.2.2.2.2.2.2.2.2.2.2.2.2.2.2.1, h.2.2.2.2.2.2.2.2.2.2.2.2.2.2.2.2.2.2.2.2.2.2.2.2.2.2.2.2.2.2.2.2.1, trivial⟩
theorem Facts.Tot (h : _root_.Facts) : Tot.Facts :=
  ⟨h.2.2.2.2.2.2.2.2.2.2.2.2.2.2.2.2.2.2.2.2.2.2.2.2.2.2.2.2.2.2.2.2.2.1, h.2.2.2.2.2.2.2.2.2.2.2.2.2.2.2.2.2.2.2.2.2.2.2.2.2.2.2.2.2.2.2.2.2.2.1, trivial⟩
theorem Facts.Hf (h : _root_.Facts) : Hf.Facts :=
  ⟨h.2.2.2.2.2.2.2.2.2.2.2.2.2.2.2.2.2.2.2.2.2.2.2.2.2.2.2.2.2.2.2.2.2.2.2.1, h.2.2.2.2.2.2.2.2.2.2.2.2.2.2.2.2.2.2.2.2.2.2.2.2.2.2.2.2.2.2.2.2.2.2.2.2.1, trivial⟩
theorem Facts.Main (h : _root_.Facts) : Main.Facts :=
  ⟨h.2.2.2.2.2.2.2.2.2.2.2.2.2.2.2.2.2.2.2.2.2.2.2.2.2.2.2.2.2.2.2.2.2.2.2.2.2.1, trivial⟩
section
theorem main : Facts → Claim (0) ∧ ¬Claim (0.0258831) := fun h => by
  --> ⊢ Claim 0 ∧ ¬Claim 258831e-7
  have H : Cav.Base := ⟨h.Zs, h.Blk, h.Fix, h.Pot, h.Ker, h.One⟩
  have U := Cav.quantity_le h.Line (Cav.tempered_ff h.Pot) Cav.smooth_ff Cav.ff_odd (Cav.ff_le h.Pot) (Cav.hf_upper h.Hf)
    fun k hk => Cav.tilt H h.Baz h.Pr h.Tot hk
  --> U : quantity ≤ Numerics.ln_U
  exact ⟨sub_nonneg.2 Cav.lower, not_le.2 (U.trans_lt h.Main.1)⟩
end
```
